# The shift of BeH₂ in a weak magnetic field: bounds proved in Lean

## Problem

I want rigorous lower and upper bounds on the change in the energy of beryllium hydride (BeH₂) when a magnetic field is switched on, in hartree. The field is uniform, along z, and of strength 0.0068 in atomic units (one unit is 235,052 tesla). The change is the lowest energy with the field minus the lowest without it. In both, half of the spins point along z and half against it, so only the electrons' motion contributes. Otherwise the Hamiltonian is the nonrelativistic Coulomb one, with fixed point nuclei, and the energy includes their repulsion. The Lean file below gives their positions in bohr.

## Result

The exact value is between -0.0254318 and 0.0163251.

## The claim in Lean 4

```lean
import Mathlib

open MeasureTheory

abbrev Space := EuclideanSpace ℝ (Fin 3)

/-- `N` quantum particles: their masses, their potential energy, and a condition on their wave function. -/
structure Particles (N : ℕ) where
  mass : Fin N → ℝ
  potential : (Fin N → Space) → ℝ
  Allowed : ((Fin N → Space) → ℝ) → Prop

def Particles.IsState {N : ℕ} (S : Particles N) (ψ : (Fin N → Space) → ℝ) : Prop :=
  ContDiff ℝ (⊤ : ℕ∞) ψ ∧ HasCompactSupport ψ ∧ S.Allowed ψ ∧ ∫ x, ψ x ^ 2 = 1

noncomputable def kinetic {N : ℕ} (mass : Fin N → ℝ) (ψ : (Fin N → Space) → ℝ)
    (x : Fin N → Space) : ℝ :=
  ∑ i, ∑ k, fderiv ℝ ψ x (Pi.single i (EuclideanSpace.single k 1)) ^ 2 / (2 * mass i)

noncomputable def Particles.energy {N : ℕ} (S : Particles N) (ψ : (Fin N → Space) → ℝ) : ℝ :=
  ∫ x, (kinetic S.mass ψ x + S.potential x * ψ x ^ 2)

noncomputable def Particles.groundEnergy {N : ℕ} (S : Particles N) : ℝ :=
  sInf (S.energy '' {ψ | S.IsState ψ})

/-- The Pauli principle for electrons, of which the first `up` have spin up and the rest spin down. -/
def Pauli {N : ℕ} (up : ℕ) (ψ : (Fin N → Space) → ℝ) : Prop :=
  ∀ i j : Fin N, i ≠ j → (i.val < up ↔ j.val < up) → ∀ x, ψ (x ∘ Equiv.swap i j) = -ψ x

/-- The Coulomb energy of electrons at `x`, among nuclei given as (charge, position). -/
noncomputable def coulomb {N : ℕ} (nuclei : List (ℝ × Space)) (x : Fin N → Space) : ℝ :=
  ∑ i, ((∑ j ∈ Finset.Iio i, 1 / ‖x i - x j‖) - (nuclei.map fun n => n.1 / ‖x i - n.2‖).sum)

/-- The Coulomb repulsion of the nuclei, with each pair counted once. -/
noncomputable def nuclearRepulsion : List (ℝ × Space) → ℝ
  | [] => 0
  | n :: rest => (rest.map fun m => n.1 * m.1 / ‖n.2 - m.2‖).sum + nuclearRepulsion rest

/-- `N` electrons, `up` of them with spin up, among fixed nuclei. -/
noncomputable def molecule (N up : ℕ) (nuclei : List (ℝ × Space)) : Particles N where
  mass _ := 1
  potential x := coulomb nuclei x + nuclearRepulsion nuclei
  Allowed := Pauli up

/-- The same particles, with a further condition on their wave function. -/
def Particles.restrict {N : ℕ} (S : Particles N) (P : ((Fin N → Space) → ℝ) → Prop) : Particles N :=
  { S with Allowed := fun ψ => S.Allowed ψ ∧ P ψ }

/-- The same particles, with `V` added to their potential energy. -/
def Particles.perturb {N : ℕ} (S : Particles N) (V : (Fin N → Space) → ℝ) : Particles N :=
  { S with potential := fun x => S.potential x + V x }

/-- The energy levels, by the min-max principle. They are counted from 0, with multiplicity. -/
noncomputable def Particles.level {N : ℕ} (S : Particles N) (k : ℕ) : ℝ :=
  sInf {E | ∃ ψ : Fin (k + 1) → (Fin N → Space) → ℝ, ∀ c : Fin (k + 1) → ℝ, ∑ a, c a ^ 2 = 1 →
    S.IsState (∑ a, c a • ψ a) ∧ S.energy (∑ a, c a • ψ a) ≤ E}

noncomputable def mean {N : ℕ} (f ψ : (Fin N → Space) → ℝ) : ℝ :=
  ∫ x, f x * ψ x ^ 2

/-- The value of `A` in the ground state, or its least value if there are several: the lower limit of
`A ψ` as the energy of `ψ` tends to the lowest. -/
noncomputable def Particles.groundValue {N : ℕ} (S : Particles N) (A : ((Fin N → Space) → ℝ) → ℝ) : ℝ :=
  sSup {a | ∃ ε > 0, ∀ ψ, S.IsState ψ → S.energy ψ ≤ S.groundEnergy + ε → a ≤ A ψ}

/-- The lowest energy of particles of charge -1 in a magnetic field with vector potential `A`, without
their spins' energy. The wave function is complex. -/
noncomputable def Particles.magneticEnergy {N : ℕ} (S : Particles N) (A : Space → Space) : ℝ :=
  sInf {E | ∃ ψ : (Fin N → Space) → ℂ, ContDiff ℝ (⊤ : ℕ∞) ψ ∧ HasCompactSupport ψ ∧
    S.Allowed (fun x => (ψ x).re) ∧ S.Allowed (fun x => (ψ x).im) ∧ (∫ x, ‖ψ x‖ ^ 2) = 1 ∧
    E = ∫ x, ((∑ i, ∑ k, ‖fderiv ℝ ψ x (Pi.single i (EuclideanSpace.single k 1)) +
      Complex.I * (A (x i) k : ℝ) * ψ x‖ ^ 2 / (2 * S.mass i)) + S.potential x * ‖ψ x‖ ^ 2)}

/-- The lowest energy in a uniform field `B` along z, if `up` of the `N` electrons have spin along it. -/
noncomputable def energyInField (B : ℝ) (N up : ℕ) (nuclei : List (ℝ × Space)) : ℝ :=
  (molecule N up nuclei).magneticEnergy (fun r => !₂[-B * r 1 / 2, B * r 0 / 2, 0]) +
    B * ((up : ℝ) - (N : ℝ) / 2)

noncomputable def nuclei : List (ℝ × Space) :=
  [(4, !₂[0, 0, 0]), (1, !₂[0, 2.507, 0]), (1, !₂[0, -2.507, 0])]

noncomputable def quantity : ℝ :=
  energyInField 0.0068 6 3 nuclei - (molecule 6 3 nuclei).groundEnergy

def Claim (bound : ℝ) : Prop :=
  bound ≤ quantity
```

## Numerical facts

These assertions were checked in ball arithmetic. The proof assumes them, as the proposition `Facts` about exact real numbers, with their definitions in the namespace `Numerics`. A body of `...` stands for an array in the certificate.

```python
def ex(i: Nat) -> Real: ...
def cy(i: Nat) -> Real: ...
def co(m: Nat, i: Nat) -> Real: ...
bits = 128
nb = 36
assert all(0 < ex(i) for i in range(nb))
# Gaussians centred on the y axis
def cen(a: Real, u: Real, b: Real, v: Real) -> Real:
    return (a*u+b*v)/(a+b)
def red(a: Real, b: Real) -> Real:
    return a*b/(a+b)
def ov(a: Real, u: Real, b: Real, v: Real) -> Real:
    return exp(-red(a,b)*(u-v)**2)*sqrt(pi/(a+b))**3
def pot(m: Real, d: Real) -> Real:
    return 2/sqrt(pi)*sqrt(m)*boys(0,m*d)
@table(nb,nb)
def s0(i: Nat, j: Nat) -> Real:
    return ov(ex(i),cy(i),ex(j),cy(j))
def t0(i: Nat, j: Nat) -> Real:
    return s0(i,j)*(2*red(ex(i),ex(j))*(3-2*red(ex(i),ex(j))*(cy(i)-cy(j))**2))
def v0(c: Real, i: Nat, j: Nat) -> Real:
    return s0(i,j)*pot(ex(i)+ex(j),(cen(ex(i),cy(i),ex(j),cy(j))-c)**2)
@table(nb,nb,nb,nb)
def g0(i: Nat, j: Nat, k: Nat, l: Nat) -> Real:
    return s0(i,j)*s0(k,l)*pot(red(ex(i)+ex(j),ex(k)+ex(l)),(cen(ex(i),cy(i),ex(j),cy(j))-cen(ex(k),cy(k),ex(l),cy(l)))**2)
@table(3,3)
def s1(m: Nat, n: Nat) -> Real:
    return sum(co(m,i)*co(n,j)*s0(i,j) for i in range(nb) for j in range(nb))
@table(3,3)
def t1(m: Nat, n: Nat) -> Real:
    return sum(co(m,i)*co(n,j)*t0(i,j) for i in range(nb) for j in range(nb))
def v1(c: Real, m: Nat, n: Nat) -> Real:
    return sum(co(m,i)*co(n,j)*v0(c,i,j) for i in range(nb) for j in range(nb))
@table(3,3)
def w1(m: Nat, n: Nat) -> Real:
    return 4*v1(0,m,n)+v1(2.507,m,n)+v1(-2.507,m,n)
@table(3,3,3,3)
def g1(m: Nat, n: Nat, p: Nat, q: Nat) -> Real:
    return sum(co(m,i)*co(n,j)*sum(co(p,k)*co(q,l)*g0(i,j,k,l) for k in range(nb) for l in range(nb)) for i in range(nb) for j in range(nb))
# The 36 terms of the product of two determinants
def oc(a: Nat, i: Nat) -> Nat:
    return (a//6+i*(1+a//18))%3 if i<3 else (a+i*(1+a%6//3))%3
def sg(a: Nat) -> Real:
    return 1 if a//18==a%6//3 else -1
def tot_s() -> Real:
    return sum(sg(a)*sg(b)*prod(s1(oc(a,k),oc(b,k)) for k in range(6)) for a in range(36) for b in range(36))
def tot_t(i: Nat) -> Real:
    return sum(sg(a)*sg(b)*prod(t1(oc(a,i),oc(b,i)) if k==i else s1(oc(a,k),oc(b,k)) for k in range(6)) for a in range(36) for b in range(36))
def tot_w(i: Nat) -> Real:
    return sum(sg(a)*sg(b)*prod(w1(oc(a,i),oc(b,i)) if k==i else s1(oc(a,k),oc(b,k)) for k in range(6)) for a in range(36) for b in range(36))
def tot_g(i: Nat, j: Nat) -> Real:
    return sum(sg(a)*sg(b)*(g1(oc(a,i),oc(b,i),oc(a,j),oc(b,j))*prod(1 if k==i or k==j else s1(oc(a,k),oc(b,k)) for k in range(6))) for a in range(36) for b in range(36))
assert 0 < tot_s() and show((sum(tot_t(i)/2 for i in range(6))+sum(sum(tot_g(i,j) if j<i else 0 for j in range(6))-tot_w(i) for i in range(6)))/tot_s()) <= -19.1622
# The radial contraction, and the bound on its cost on each cell of a grid
def kc(i: Nat) -> Real: ...
def kb(i: Nat) -> Real: ...
assert all(0 <= kc(i) and 0.000002 <= kb(i) for i in range(7))
assert sum(kc(i) for i in range(7)) <= 1
def mm(s: Real) -> Real:
    return sum(kc(i)/(1+kb(i)*s) for i in range(7))
def mq(s: Real) -> Real:
    return sum(kc(i)/(1+kb(i)*s)**2 for i in range(7))
def cost(a: Real, b: Real) -> Real:
    return 1.26636*(1+mm(a)-2*mq(b))**2+0.0017*b*(mm(a)*(2-mm(b)))**2
def grid(i: Nat) -> Real:
    return exp(i/50000)-1
@table(700000)
def run(i: Nat) -> Real:
    return max(cost(grid(i)**2,grid(i+1)**2), 0 if i==0 else run(i-1))
# A lower bound on the one-electron local energy for radii in [a,b]
def dd(q: Real) -> Real:
    return 1+0.1216*q+0.1257*q**2+0.0984*q**6
def gg(q: Real) -> Real:
    return max(0,1-q/1.915)**2
def ph(q: Real) -> Real:
    return 1/max(q,1.915)+2/1.915*max(0,1-q/1.915)
def scr(a: Real, b: Real) -> Real:
    return 0.92*(2.346/(b+0.92)+0.5944/(b+0.92)**2+3.68/(b+0.92)**3-3.3856/(a+0.92)**4)
def loc(a: Real, b: Real) -> Real:
    return scr(a,b)-4*(0.1216+0.1257*b+0.0984*b**5)/dd(a)-2*(0.1216+0.2514*b+0.5904*b**5)/dd(a)**2-(4/dd(a)+gg(max(a-2.507,2.507-b)))**2/2-ph(max(a-2.507,2.507-b))-1/max(a,2.507)
@table(700000)
def gap(i: Nat) -> Real:
    return run(i)-0.2021*loc(grid(i),grid(i+1))
assert all(gap(i) <= 1.321 for i in range(700000))
assert 1000000 <= grid(700000) and run(699999) <= 1.3208
```

The certificate's arrays, by value or by size: ex: 36; cy: 36; co: 3 × 36; kc: 7; kb: 7.

The calls to `show` printed:

```text
[-19.16225377783600826127046 +/- 4.39e-24]
```

## Proof

Comments that start with `-->` or `/->` are Lean's own output: what is new in the first goal and its hypotheses before the next tactic, apart from very long entries. In them, … is a subterm that hasn't changed since that goal or hypothesis was last shown.

```lean
section
open MeasureTheory Filter Topology
open scoped ContDiff
noncomputable section
notation "X" => Fin 6 → Space
abbrev ee (k : Fin 3) : Space := EuclideanSpace.single k 1
abbrev dir (i : Fin 6) (k : Fin 3) : X := Pi.single i (ee k)
section
variable {α β : Type*} [MeasureSpace α] [MeasureSpace β] {f g : α → ℝ} {a b : ℝ}
def HI (f : α → ℝ) (a : ℝ) := Integrable f ∧ ∫ x, f x = a
lemma HI.add (h : HI f a) (k : HI g b) : HI (fun x => f x+g x) (a+b) :=
  ⟨h.1.add k.1, by rw [integral_add h.1 k.1,h.2,k.2]⟩
lemma HI.sub (h : HI f a) (k : HI g b) : HI (fun x => f x-g x) (a-b) :=
  ⟨h.1.sub k.1, by rw [integral_sub h.1 k.1,h.2,k.2]⟩
lemma HI.mul (h : HI f a) (c : ℝ) : HI (fun x => c*f x) (c*a) :=
  ⟨h.1.const_mul c, by rw [integral_const_mul,h.2]⟩
lemma HI.div (h : HI f a) (c : ℝ) : HI (fun x => f x/c) (a/c) :=
  ⟨h.1.div_const c, by rw [integral_div,h.2]⟩
lemma HI.cg (h : HI f a) (k : ∀ x, g x=f x) (l : b=a) : HI g b := by rwa [funext k,l]
lemma HI.of (h : Integrable f) : HI f (∫ x, f x) := ⟨h,rfl⟩
lemma HI.le (h : HI f a) (k : HI g b) (l : ∀ x, f x ≤ g x) : a ≤ b := by
  rw [←h.2,←k.2]; exact integral_mono h.1 k.1 l
lemma HI.sum {ι} {s : Finset ι} {f : ι → α → ℝ} {a : ι → ℝ} (h : ∀ i∈s, HI (f i) (a i)) :
    HI (fun x => ∑ i∈s, f i x) (∑ i∈s, a i) := …  -- left out, as it's much like another proof
lemma HI.comp (h : HI f a) {e : β → α} (he : MeasurePreserving e) (h2 : MeasurableEmbedding e) : HI (fun x => f (e x)) a :=
  ⟨he.integrable_comp_of_integrable h.1, by rw [he.integral_comp h2,h.2]⟩
lemma HI.shift {f : ℝ → ℝ} (h : HI f a) (c : ℝ) : HI (fun x => f (x-c)) a :=
  ⟨h.1.comp_sub_right c, by rw [integral_sub_right_eq_self,h.2]⟩
variable [SigmaFinite (volume : Measure α)] [SigmaFinite (volume : Measure β)]
lemma HI.pi {ι} [Fintype ι] {f : ι → α → ℝ} {a : ι → ℝ} (h : ∀ i, HI (f i) (a i)) :
    HI (fun x : ι → α => ∏ i, f i (x i)) (∏ i, a i) := …  -- left out, as it's much like another proof
lemma HI.prod {g : β → ℝ} (h : HI f a) (k : HI g b) : HI (fun x : α×β => f x.1*g x.2) (a*b) :=
  ⟨h.1.mul_prod k.1, by rw [Measure.volume_eq_prod,integral_prod_mul,h.2,k.2]⟩
lemma HI.skew {g : ℝ → ℝ} (h : HI f a) (k : HI g b) {s : α → ℝ} (hs : Measurable s) :
    HI (fun x : α×ℝ => f x.1*g (x.2-s x.1)) (a*b) := by
  have m : MeasurePreserving (fun x : α×ℝ => (x.1,x.2-s x.1)) volume volume :=
    (MeasurePreserving.id volume).skew_product (g:=fun x t => t-s x) (by fun_prop) (ae_of_all _ fun x => map_sub_right_eq_self _ _)
  have p := h.prod k
  --> p : HI (fun x => f x.1 * g x.2) (a * b)
  refine ⟨m.integrable_comp_of_integrable p.1, ?_⟩
  --> ⊢ ∫ (x : α × ℝ), (fun x => f x.1 * g (x.2 - s x.1)) x = a * b
  have := integral_map m.aemeasurable (by rw [m.map_eq]; /-> ⊢ AEStronglyMeasurable ?m.187 volume -/ exact p.1.1)
  --> this : ∫ (y : α × ℝ), f y.1 * g y.2 ∂Measure.map (fun x => (x.1, x.2 - s x.1)) volume = ∫ (x : α × ℝ), f (x.1, x.2 - s x.1).1 * g (x.1, x.2 - s x.1).2
  rw [m.map_eq,p.2] at this; /-> this : a * b = ∫ (x : α × ℝ), f (x.1, x.2 - s x.1).1 * g (x.1, x.2 - s x.1).2 -/ exact this.symm
end
lemma gmom {p : ℝ} (hp : 0<p) (a b c : ℝ) :
    HI (fun t : ℝ => (a+b*t+c*t^2)*Real.exp (-p*t^2)) ((a+c/(2*p))*√(Real.pi/p)) := by
  have h0 : HI _ _ := ⟨integrable_exp_neg_mul_sq hp, integral_gaussian p⟩
  --> h0 : HI (fun x => Real.exp (-p * x ^ 2)) √(Real.pi / p)
  have h1 := integrable_mul_exp_neg_mul_sq hp
  --> h1 : Integrable (fun x => x * Real.exp (-p * x ^ 2)) volume
  have h2 : Integrable fun t : ℝ => t^2*Real.exp (-p*t^2) := by
    simpa using integrable_rpow_mul_exp_neg_mul_sq hp (s:=2) (by norm_num)
  have h3 := ((((HI.of h1).mul (2*p*b)).add ((HI.of h2).mul (2*p*c))).sub (h0.mul c)).1
  --> h3 : Integrable (fun x => 2 * p * b * (x * Real.exp (-p * x ^ 2)) + 2 * p * c * (x ^ 2 * Real.exp (-p * x ^ 2)) - c * Real.exp (-p * x ^ 2)) volume
  have h4 : HI _ 0 := ⟨h3, integral_eq_zero_of_hasDerivAt_of_integrable (fun t => by
    --> t : ℝ
    --> ⊢ HasDerivAt (fun x => -b * Real.exp (-p * x ^ 2) - c * (x * Real.exp (-p * x ^ 2))) (2 * p * b * (t * Real.exp (-p * t ^ 2)) + 2 * p * c * (t ^ 2 * Real.exp (-p * t ^ 2)) - c * Real.exp (-p * t ^ 2)) t
    have d := ((hasDerivAt_pow 2 t).const_mul (-p)).exp
    --> d : HasDerivAt (fun x => Real.exp (-p * x ^ 2)) (Real.exp (-p * t ^ 2) * (-p * (↑2 * t ^ (2 - 1)))) t
    refine ((d.const_mul (-b)).fun_sub (((hasDerivAt_id' t).fun_mul d).const_mul c)).congr_deriv ?_
    --> ⊢ -b * (Real.exp (-p * t ^ 2) * (-p * (↑2 * t ^ (2 - 1)))) - c * (1 * Real.exp (-p * t ^ 2) + t * (Real.exp (-p * t ^ 2) * (-p * (↑2 * t ^ (2 - 1))))) = … - c * Real.exp (-p * t ^ 2)
    simp; ring) h3 ((h0.mul (-b)).sub ((HI.of h1).mul c)).1⟩
  --> h4 : HI (fun x => 2 * p * b * (x * Real.exp (-p * x ^ 2)) + 2 * p * c * (x ^ 2 * Real.exp (-p * x ^ 2)) - c * Real.exp (-p * x ^ 2)) 0
  exact ((h0.mul (a+c/(2*p))).add (h4.div (2*p))).cg (fun x => by field_simp; ring) (by simp)

section
variable {E F : Type*} [NormedAddCommGroup E] [NormedSpace ℝ E] [NormedAddCommGroup F] [NormedSpace ℝ F]
lemma lineD {f : E → F} {x : E} (h : DifferentiableAt ℝ f x) (v : E) :
    HasDerivAt (fun t : ℝ => f (x+t•v)) (fderiv ℝ f x v) 0 := h.hasFDerivAt.hasLineDerivAt v
lemma sdiff' {f : E → F} (h : ContDiff ℝ ∞ f) (x : E) : DifferentiableAt ℝ f x := h.differentiable (by simp) x
lemma sline {f : E → F} (h : ContDiff ℝ ∞ f) (x v : E) :
    HasDerivAt (fun t : ℝ => f (x+t•v)) (fderiv ℝ f x v) 0 := lineD (sdiff' h x) v
lemma scont {f : E → F} (h : ContDiff ℝ ∞ f) : Continuous (fderiv ℝ f) := h.continuous_fderiv (by simp)
lemma intc {ψ : X → F} (h : HasCompactSupport ψ) {g : X → ℝ} (hg : Continuous g)
    (h0 : ∀ x, ψ x=0 → fderiv ℝ ψ x=0 → g x=0) : Integrable g :=
  hg.integrable_of_hasCompactSupport (HasCompactSupport.intro h fun x hx =>
    h0 x (image_eq_zero_of_notMem_tsupport hx) (fderiv_of_notMem_tsupport ℝ hx))
@[fun_prop] lemma cd_re {n} : ContDiff ℝ n Complex.re := Complex.reCLM.contDiff
@[fun_prop] lemma cd_im {n} : ContDiff ℝ n Complex.im := Complex.imCLM.contDiff
@[fun_prop] lemma cd_of {n} : ContDiff ℝ n Complex.ofReal := Complex.ofRealCLM.contDiff
@[fun_prop] lemma cd_cj {n} : ContDiff ℝ n (fun z : ℂ => starRingEnd ℂ z) := Complex.conjCLE.contDiff
@[fun_prop] lemma cd_co {n} (k : Fin 3) : ContDiff ℝ n (fun r : Space => r k) := (EuclideanSpace.proj k : Space →L[ℝ] ℝ).contDiff
lemma nsq (z : ℂ) : ‖z‖^2=z.re^2+z.im^2 := by rw [Complex.sq_norm,Complex.normSq_apply]; ring
lemma dre {f : ℝ → ℂ} {d t} (h : HasDerivAt f d t) : HasDerivAt (fun t => (f t).re) d.re t :=
  Complex.reCLM.hasFDerivAt.comp_hasDerivAt t h
lemma dim {f : ℝ → ℂ} {d t} (h : HasDerivAt f d t) : HasDerivAt (fun t => (f t).im) d.im t :=
  Complex.imCLM.hasFDerivAt.comp_hasDerivAt t h
lemma dcj {f : ℝ → ℂ} {d t} (h : HasDerivAt f d t) : HasDerivAt (fun t => starRingEnd ℂ (f t)) (starRingEnd ℂ d) t := h.star
end
def wedge (u v : ℂ) : ℝ := u.re*v.im-u.im*v.re
def onY (c : ℝ) : Space := !₂[0,c,0]
def VV : X → ℝ := coulomb nuclei
def NR : ℝ := nuclearRepulsion nuclei
def RAdm (ψ : X → ℝ) := ContDiff ℝ ∞ ψ ∧ HasCompactSupport ψ ∧ Pauli 3 ψ
def kin (ψ : X → ℝ) (x : X) : ℝ := ∑ i, ∑ k, fderiv ℝ ψ x (dir i k)^2/2
def en (ψ : X → ℝ) := ∫ x, (kin ψ x+VV x*ψ x^2)
lemma VV_eq (x : X) : VV x = ∑ i, ((∑ j∈Finset.Iio i, 1/‖x i-x j‖) - (4/‖x i-onY 0‖+1/‖x i-onY 2.507‖+1/‖x i-onY (-2.507)‖)) := by
  simp only [VV,coulomb,nuclei,onY,List.map,List.sum_cons,List.sum_nil,add_zero,add_assoc]
lemma nsq3 (r : Space) : ‖r‖^2=r 0^2+r 1^2+r 2^2 := by simp [EuclideanSpace.norm_sq_eq,Fin.sum_univ_three]
end
end
section
open MeasureTheory Filter Topology
open scoped ContDiff
noncomputable section
section
open Complex
notation "Conn" => X → Fin 6 → Fin 3 → ℝ
def Adm (ψ : X → ℂ) := ContDiff ℝ ∞ ψ ∧ HasCompactSupport ψ ∧
  ∀ i j : Fin 6, i ≠ j → (i.val < 3 ↔ j.val < 3) → ∀ x, ψ (x ∘ Equiv.swap i j) = -ψ x
def Symm (ψ : X → ℂ) := ∀ i j : Fin 6, (i.val < 3 ↔ j.val < 3) → ∀ x, ψ (x ∘ Equiv.swap i j) = ψ x
def edn (A : Conn) (c : X → ℝ) (ψ : X → ℂ) (x : X) : ℝ :=
  (∑ i, ∑ k, ‖fderiv ℝ ψ x (dir i k)+I*(A x i k)*ψ x‖^2/2)+(VV x+c x)*‖ψ x‖^2
structure PP (A : Conn) (c : X → ℝ) : Prop where
  v : LocallyIntegrable VV
  a : Continuous A
  cc : Continuous c
  p : ∀ ψ, Adm ψ → 0 ≤ ∫ x, edn A c ψ x
variable {A A' : Conn} {c c' : X → ℝ}
lemma dens_int (v : LocallyIntegrable VV) (a : Continuous A) (cc : Continuous c) {ψ} (h : Adm ψ) : Integrable (edn A c ψ) := by
  have := h.1.continuous; have := scont h.1
  --> this✝ : Continuous ψ;  this : Continuous (fderiv ℝ ψ)
  refine Integrable.add (intc h.2.1 (by fun_prop) (by intro x a b; simp [a,b])) ?_
  --> ⊢ Integrable (fun x => (VV x + c x) * ‖ψ x‖ ^ 2) volume
  exact (v.add cc.locallyIntegrable).integrable_smul_right_of_hasCompactSupport (g:=fun x => ‖ψ x‖^2) (by fun_prop)
    (h.2.1.comp_left (g:=fun z => ‖z‖^2) (by simp))
lemma PP.mono (h : PP A c) (a : ∀ x i k, A' x i k=A x i k) (cc : Continuous c') (l : ∀ x, c x ≤ c' x) : PP A' c' := by
  obtain rfl : A'=A := by ext; /-> x✝² : Fin 6 → Space;  x✝¹ : Fin 6;  x✝ : Fin 3  ⊢ A' x✝² x✝¹ x✝ = A x✝² x✝¹ x✝ -/ apply a
  refine ⟨h.v,h.a,cc,fun ψ s => (h.p ψ s).trans (integral_mono (dens_int h.v h.a h.cc s) (dens_int h.v h.a cc s) fun x => ?_)⟩
  --> ψ : (Fin 6 → Space) → ℂ;  s : Adm ψ;  x : Fin 6 → Space  ⊢ edn A' c ψ x ≤ edn A' c' ψ x
  unfold edn; gcongr; /-> ⊢ c x ≤ c' x -/ exact l x
lemma PP.step (h : PP A c) {u : X → ℂ} (hu : ContDiff ℝ ∞ u) (su : Symm u) :
    PP (fun x i k => A x i k+wedge (u x) (fderiv ℝ u x (dir i k))) (fun x => c x+∑ i, ∑ k, ‖fderiv ℝ u x (dir i k)‖^2/2) := by
  have := hu.continuous; have := scont hu; have := h.a; have := h.cc
  --> this✝² : Continuous u;  this✝¹ : Continuous (fderiv ℝ u);  this✝ : Continuous A;  this : Continuous c
  set A' : Conn := fun x i k => A x i k+wedge (u x) (fderiv ℝ u x (dir i k)) with hA
  --> ⊢ PP A' fun x => c x + ∑ i, ∑ k, ‖(fderiv ℝ u x) (dir i k)‖ ^ 2 / 2
  have cA : Continuous A' := by simp only [hA,wedge]; /-> ⊢ Continuous fun x i k => A x i k + ((u x).re * ((fderiv ℝ u x) (dir i k)).im - (u x).im * ((fderiv ℝ u x) (dir i k)).re) -/ fun_prop
  refine ⟨h.v,cA,by fun_prop,fun ψ s => ?_⟩
  --> ψ : (Fin 6 → Space) → ℂ;  s : Adm ψ
  --> ⊢ 0 ≤ ∫ (x : Fin 6 → Space), edn A' (fun x => c x + ∑ i, ∑ k, ‖(fderiv ℝ u x) (dir i k)‖ ^ 2 / 2) ψ x
  have s1 := s.1
  --> s1 : ContDiff ℝ ∞ ψ
  have := s1.continuous; have := scont s1
  --> this✝ : Continuous ψ;  this : Continuous (fderiv ℝ ψ)
  let F : ℝ → X → ℂ := fun t x => exp (((-(t-2*(u x).re)^2/4 : ℝ) : ℂ)+I*(((t-(u x).re)*(u x).im : ℝ) : ℂ))
  have ad (t) : Adm fun x => F t x*ψ x := ⟨by simp only [F]; fun_prop, s.2.1.mul_left, fun i j a b x => by
    --> t : ℝ;  i j : Fin 6;  a : i ≠ j;  b : ↑i < 3 ↔ ↑j < 3;  x : Fin 6 → Space
    --> ⊢ (fun x => F t x * ψ x) (x ∘ ⇑(Equiv.swap i j)) = -(fun x => F t x * ψ x) x
    simp only [F,su i j b,s.2.2 i j a b,mul_neg]⟩
  have nF (t x) : ‖F t x‖^2=Real.exp (-(1/2)*(t-2*(u x).re)^2) := by
    simp only [F,norm_exp,add_re,ofReal_re,I_mul_re,ofReal_im,←Real.exp_nat_mul]; congr 1; push_cast; /-> ⊢ 2 * (-(t - 2 * (u x).re) ^ 2 / 4 + -0) = -(1 / 2) * (t - 2 * (u x).re) ^ 2 -/ ring
  let q := fun x i k => fderiv ℝ ψ x (dir i k)+I*(A' x i k)*ψ x
  let r := fun x i k => fderiv ℝ u x (dir i k)*ψ x
  have dF (t x i k) : fderiv ℝ (fun x => F t x*ψ x) x (dir i k)+I*(A x i k)*(F t x*ψ x) = F t x*(q x i k+(t-2*(u x).re : ℝ)*r x i k) := by
    have d := sline hu x (dir i k)
    --> d : HasDerivAt (fun t => u (x + t • dir i k)) ((fderiv ℝ u x) (dir i k)) 0
    rw [(sline (ad t).1 x (dir i k)).unique ((((((((dre d).const_mul 2).const_sub t).fun_pow 2).fun_neg.div_const 4).ofReal_comp.fun_add
      ((((dre d).const_sub t).fun_mul (dim d)).ofReal_comp.const_mul I)).cexp).fun_mul (sline s1 x (dir i k)))]
    simp only [zero_smul,add_zero,F,q,r,hA,wedge]
    generalize exp _ = e
    --> e : ℂ  ⊢ (long)
    have := re_add_im (fderiv ℝ u x (dir i k))
    --> this : ↑((fderiv ℝ u x) (dir i k)).re + ↑((fderiv ℝ u x) (dir i k)).im * I = (fderiv ℝ u x) (dir i k)
    --> ⊢ (long)
    push_cast; linear_combination e*ψ x*(t-2*(u x).re)*this
  have i0 := HI.of (dens_int h.v cA h.cc s)
  --> i0 : HI (edn A' c ψ) (∫ (x : Fin 6 → Space), edn A' c ψ x)
  have i1 := HI.of (intc s.2.1 (g:=fun x => ∑ i, ∑ k, ((q x i k).re*(r x i k).re+(q x i k).im*(r x i k).im)) (by fun_prop) (by intro x a b; /-> x : Fin 6 → Space;  a : ψ x = 0;  b : fderiv ℝ ψ x = 0  ⊢ ∑ i, ∑ k, ((q x i k).re * (r x i k).re + (q x i k).im * (r x i k).im) = 0 -/ simp [r,a]))
  --> i1 : HI (fun x => ∑ i, ∑ k, ((q x i k).re * (r x i k).re + (q x i k).im * (r x i k).im)) (∫ (x : Fin 6 → Space), ∑ i, ∑ k, ((q x i k).re * (r x i k).re + (q x i k).im * (r x i k).im))
  have i2 := HI.of (intc s.2.1 (g:=fun x => ∑ i, ∑ k, ‖r x i k‖^2/2) (by fun_prop) (by intro x a b; /-> x : Fin 6 → Space;  a : ψ x = 0;  b : fderiv ℝ ψ x = 0  ⊢ ∑ i, ∑ k, ‖r x i k‖ ^ 2 / 2 = 0 -/ simp [r,a]))
  --> i2 : HI (fun x => ∑ i, ∑ k, ‖r x i k‖ ^ 2 / 2) (∫ (x : Fin 6 → Space), ∑ i, ∑ k, ‖r x i k‖ ^ 2 / 2)
  have m : Measurable fun x => 2*(u x).re := by fun_prop
  have g := gmom (p:=1/2) (by norm_num)
  --> g : ∀ (a b c : ℝ), HI (fun t => (a + b * t + c * t ^ 2) * Real.exp (-(1 / 2) * t ^ 2)) ((a + c / (2 * (1 / 2))) * √(Real.pi / (1 / 2)))
  have ex (q r : ℂ) (t : ℝ) : ‖q+t*r‖^2/2=‖q‖^2/2+t*(q.re*r.re+q.im*r.im)+t^2*(‖r‖^2/2) := by simp [nsq]; /-> ⊢ ((q.re + t * r.re) ^ 2 + (q.im + t * r.im) ^ 2) / 2 = (q.re ^ 2 + q.im ^ 2) / 2 + t * (q.re * r.re + q.im * r.im) + t ^ 2 * ((r.re ^ 2 + r.im ^ 2) / 2) -/ ring
  have H := (((i0.skew (g 1 0 0) m).add (i1.skew (g 0 1 0) m)).add (i2.skew (g 0 0 1) m)).cg
    (g:=fun p => edn A c (fun x => F p.2 x*ψ x) p.1) (by
      rintro ⟨x,t⟩
      --> x : Fin 6 → Space;  t : ℝ  ⊢ (long)
      simp only [edn,dF,norm_mul,mul_pow,nF,mul_div_assoc,ex,Finset.sum_add_distrib,←Finset.mul_sum,q]; ring) rfl
  --> H : HI (fun p => edn A c (fun x => F p.2 x * ψ x) p.1) ((∫ (x : Fin 6 → Space), edn A' c ψ x) * ((1 + 0 / (2 * (1 / 2))) * √(Real.pi / (1 / 2))) + (∫ (x : Fin 6 → Space), ∑ i, ∑ k, ((q x i k).re * (r x i k).re + (q x i k).im * (r x i k).im)) * ((0 + 0 / (2 * (1 / 2))) * √(Real.pi / (1 / 2))) + (∫ (x : Fin 6 → Space), ∑ i, ∑ k, ‖r x i k‖ ^ 2 / 2) * ((0 + 1 / (2 * (1 / 2))) * √(Real.pi / (1 / 2))))
  have H2 := H.2
  rw [Measure.volume_eq_prod,integral_prod_symm _ H.1] at H2
  have H3 := (integral_nonneg fun t => h.p _ (ad t)).trans_eq H2
  --> H3 : 0 ≤ (∫ (x : Fin 6 → Space), edn A' c ψ x) * ((1 + 0 / (2 * (1 / 2))) * √(Real.pi / (1 / 2))) + (∫ (x : Fin 6 → Space), ∑ i, ∑ k, ((q x i k).re * (r x i k).re + (q x i k).im * (r x i k).im)) * ((0 + 0 / (2 * (1 / 2))) * √(Real.pi / (1 / 2))) + (∫ (x : Fin 6 → Space), ∑ i, ∑ k, ‖r x i k‖ ^ 2 / 2) * ((0 + 1 / (2 * (1 / 2))) * √(Real.pi / (1 / 2)))
  refine le_of_le_of_eq ?_ ((i0.add i2).cg (fun x => ?_) rfl).2.symm
  --> ⊢ 0 ≤ (∫ (x : Fin 6 → Space), edn A' c ψ x) + ∫ (x : Fin 6 → Space), ∑ i, ∑ k, ‖r x i k‖ ^ 2 / 2
  · apply nonneg_of_mul_nonneg_left (b:=√(Real.pi/(1/2))) _ (by positivity)
    --> ⊢ 0 ≤ (… + …) * √(Real.pi / (1 / 2))
    linarith
  --> x : Fin 6 → Space  ⊢ … = edn A' c ψ x + ∑ i, ∑ k, ‖r x i k‖ ^ 2 / 2
  · simp only [edn,r,norm_mul,mul_pow,←Finset.sum_div,←Finset.sum_mul]; /-> ⊢ (∑ i, ∑ i_1, ‖(fderiv ℝ ψ x) (dir i i_1) + I * ↑(A' x i i_1) * ψ x‖ ^ 2) / 2 + (VV x + (c x + (∑ i, ∑ i_1, ‖(fderiv ℝ u x) (dir i i_1)‖ ^ 2) / 2)) * ‖ψ x‖ ^ 2 = (∑ i, ∑ i_1, ‖(fderiv ℝ ψ x) (dir i i_1) + I * ↑(A' x i i_1) * ψ x‖ ^ 2) / 2 + (VV x + c x) * ‖ψ x‖ ^ 2 + (∑ i, ∑ i_1, ‖(fderiv ℝ u x) (dir i i_1)‖ ^ 2) * ‖ψ x‖ ^ 2 / 2 -/ ring
lemma PP.steps (h : PP A c) {ι : Type} {u : ι → X → ℂ} (hu : ∀ n, ContDiff ℝ ∞ (u n)) (su : ∀ n, Symm (u n)) (s : Finset ι) :
    PP (fun x i k => A x i k+∑ n∈s, wedge (u n x) (fderiv ℝ (u n) x (dir i k))) (fun x => c x+∑ n∈s, ∑ i, ∑ k, ‖fderiv ℝ (u n) x (dir i k)‖^2/2) := by
  classical
  induction s using Finset.induction with
  --> ⊢ PP (fun x i k => A x i k + ∑ n ∈ ∅, …) fun x => c x + ∑ n ∈ ∅, …
  | empty => simpa using h
  | insert n s hn ih =>
    --> n : ι;  hn : n ∉ s
    --> ih : PP (fun x i k => A x i k + ∑ n ∈ s, wedge (u n x) ((fderiv ℝ (u n) x) (dir i k))) fun x => c x + ∑ n ∈ s, ∑ i, ∑ k, ‖(fderiv ℝ (u n) x) (dir i k)‖ ^ 2 / 2
    --> ⊢ PP (fun x i k => A x i k + ∑ n ∈ insert n s, …) fun x => c x + ∑ n ∈ insert n s, …
    simp only [Finset.sum_insert hn]
    --> ⊢ PP (fun x i k => A x i k + (… + ∑ n ∈ s, wedge (u n x) ((fderiv ℝ (u n) x) (dir i k)))) fun x => c x + (… + ∑ n ∈ s, ∑ i, ∑ k, ‖(fderiv ℝ (u n) x) (dir i k)‖ ^ 2 / 2)
    convert ih.step (hu n) (su n) using 1 <;> ext <;> ring
lemma PP.lim (v : LocallyIntegrable VV) (a : Continuous A) (cc : Continuous c) (b : Conn) (hb : Continuous b) (d : X → ℝ) (hd : Continuous d)
    (h : ∀ η>0, ∃ A', PP A' (fun x => c x+η*d x) ∧ ∀ x i k, |A' x i k-A x i k| ≤ η*b x i k) : PP A c := by
  refine ⟨v,a,cc,fun ψ s => ?_⟩
  --> ψ : (Fin 6 → Space) → ℂ;  s : Adm ψ  ⊢ 0 ≤ ∫ (x : Fin 6 → Space), edn A c ψ x
  have := s.1.continuous; have := scont s.1
  --> this✝ : Continuous ψ;  this : Continuous (fderiv ℝ ψ)
  let q := fun x i k => fderiv ℝ ψ x (dir i k)+I*(A x i k)*ψ x
  have i0 := HI.of (dens_int v a cc s)
  --> i0 : HI (edn A c ψ) (∫ (x : Fin 6 → Space), edn A c ψ x)
  have i1 := HI.of (intc s.2.1 (g:=fun x => (∑ i, ∑ k, (‖q x i k‖*b x i k*‖ψ x‖))+d x*‖ψ x‖^2) (by fun_prop) (by intro x a b; /-> hb : Continuous b✝;  h : ∀ η > 0, ∃ A', (PP A' fun x => c x + η * d x) ∧ ∀ (x : Fin 6 → Space) (i : Fin 6) (k : Fin 3), |A' x i k - A x i k| ≤ η * b✝ x i k;  x : Fin 6 → Space;  a : ψ x = 0;  b : fderiv ℝ ψ x = 0  ⊢ ∑ i, ∑ k, ‖q x i k‖ * b✝ x i k * ‖ψ x‖ + d x * ‖ψ x‖ ^ 2 = 0 -/ simp [a]))
  --> i1 : HI (fun x => ∑ i, ∑ k, ‖q x i k‖ * b x i k * ‖ψ x‖ + d x * ‖ψ x‖ ^ 2) (∫ (x : Fin 6 → Space), ∑ i, ∑ k, ‖q x i k‖ * b x i k * ‖ψ x‖ + d x * ‖ψ x‖ ^ 2)
  have i2 := HI.of (intc s.2.1 (g:=fun x => ∑ i, ∑ k, (b x i k*‖ψ x‖)^2/2) (by fun_prop) (by intro x a b; /-> hb : Continuous b✝;  h : ∀ η > 0, ∃ A', (PP A' fun x => c x + η * d x) ∧ ∀ (x : Fin 6 → Space) (i : Fin 6) (k : Fin 3), |A' x i k - A x i k| ≤ η * b✝ x i k;  i1 : HI (fun x => ∑ i, ∑ k, ‖q x i k‖ * b✝ x i k * ‖ψ x‖ + d x * ‖ψ x‖ ^ 2) (∫ (x : Fin 6 → Space), ∑ i, ∑ k, ‖q x i k‖ * b✝ x i k * ‖ψ x‖ + d x * ‖ψ x‖ ^ 2);  x : Fin 6 → Space;  a : ψ x = 0;  b : fderiv ℝ ψ x = 0  ⊢ ∑ i, ∑ k, (b✝ x i k * ‖ψ x‖) ^ 2 / 2 = 0 -/ simp [a]))
  --> i2 : HI (fun x => ∑ i, ∑ k, (b x i k * ‖ψ x‖) ^ 2 / 2) (∫ (x : Fin 6 → Space), ∑ i, ∑ k, (b x i k * ‖ψ x‖) ^ 2 / 2)
  have L (a b c : ℝ) (h : ∀ η>0, 0≤a+η*b+η^2*c) : 0≤a :=
    ge_of_tendsto (((by fun_prop : Continuous fun η : ℝ => a+η*b+η^2*c).tendsto' 0 a (by simp)).mono_left (nhdsWithin_le_nhds (s:=Set.Ioi 0))) (eventually_nhdsWithin_of_forall h)
  have key (η) (hη : η>0) := ((h η hη).choose_spec.1.p ψ s).trans <| (HI.of (dens_int v (h η hη).choose_spec.1.a (h η hη).choose_spec.1.cc s)).le ((i0.add (i1.mul η)).add (i2.mul (η^2))) (by
    --> η : ℝ;  hη : η > 0
    --> ⊢ ∀ (x : Fin 6 → Space), edn ⋯.choose (fun x => c x + η * d x) ψ x ≤ edn A c ψ x + η * (∑ i, ∑ k, ‖q x i k‖ * b x i k * ‖ψ x‖ + d x * ‖ψ x‖ ^ 2) + η ^ 2 * ∑ i, ∑ k, (b x i k * ‖ψ x‖) ^ 2 / 2
    intro x
    --> x : Fin 6 → Space
    have l := (h η hη).choose_spec.2 x
    --> l : ∀ (i : Fin 6) (k : Fin 3), |⋯.choose x i k - A x i k| ≤ η * b x i k
    generalize (h η hη).choose = A' at l
    --> A' : (Fin 6 → Space) → Fin 6 → Fin 3 → ℝ
    --> l : ∀ (i : Fin 6) (k : Fin 3), |A' x i k - A x i k| ≤ η * b x i k
    --> ⊢ edn A' (fun x => c x + η * d x) ψ x ≤ …
    have t (i k) : ‖fderiv ℝ ψ x (dir i k)+I*(A' x i k)*ψ x‖^2/2 ≤ ‖q x i k‖^2/2+η*(‖q x i k‖*b x i k*‖ψ x‖)+η^2*((b x i k*‖ψ x‖)^2/2) := by
      calc _ = ‖q x i k+I*(A' x i k-A x i k : ℝ)*ψ x‖^2/2 := by congr 3; simp [q]; /-> ⊢ … = (fderiv ℝ ψ x) (dir i k) + I * ↑(A x i k) * ψ x + I * (↑(A' x i k) - ↑(A x i k)) * ψ x -/ ring
        _ ≤ (‖q x i k‖+η*b x i k*‖ψ x‖)^2/2 := by
          gcongr; refine (norm_add_le _ _).trans ?_
          --> ⊢ ‖q x i k‖ + ‖I * ↑(A' x i k - A x i k) * ψ x‖ ≤ ‖q x i k‖ + η * b x i k * ‖ψ x‖
          rw [norm_mul,norm_mul,norm_I,one_mul,norm_real]; gcongr; /-> ⊢ ‖A' x i k - A x i k‖ ≤ η * b x i k -/ exact l i k
        _ = _ := by ring
    have := Finset.sum_le_sum (s:=.univ) fun i _ => Finset.sum_le_sum (s:=.univ) fun k _ => t i k
    --> this : ∑ i, ∑ i_1, ‖(fderiv ℝ ψ x) (dir i i_1) + I * ↑(A' x i i_1) * ψ x‖ ^ 2 / 2 ≤ ∑ i, ∑ i_1, (‖q x i i_1‖ ^ 2 / 2 + η * (‖q x i i_1‖ * b x i i_1 * ‖ψ x‖) + η ^ 2 * ((b x i i_1 * ‖ψ x‖) ^ 2 / 2))
    simp only [Finset.sum_add_distrib,←Finset.mul_sum] at this
    --> this : … ≤ ∑ x_1, ∑ x_2, ‖q x x_1 x_2‖ ^ 2 / 2 + η * ∑ i, ∑ i_1, ‖q x i i_1‖ * b x i i_1 * ‖ψ x‖ + η ^ 2 * ∑ i, ∑ i_1, (b x i i_1 * ‖ψ x‖) ^ 2 / 2
    unfold edn; /-> ⊢ ∑ i, ∑ k, ‖(fderiv ℝ ψ x) (dir i k) + I * ↑(A' x i k) * ψ x‖ ^ 2 / 2 + (VV x + (fun x => c x + η * d x) x) * ‖ψ x‖ ^ 2 ≤ ∑ i, ∑ k, ‖(fderiv ℝ ψ x) (dir i k) + I * ↑(A x i k) * ψ x‖ ^ 2 / 2 + (VV x + c x) * ‖ψ x‖ ^ 2 + … + … -/ linarith)
  --> key : ∀ η > 0, 0 ≤ ((∫ (x : Fin 6 → Space), edn A c ψ x) + η * ∫ (x : Fin 6 → Space), ∑ i, ∑ k, ‖q x i k‖ * b x i k * ‖ψ x‖ + d x * ‖ψ x‖ ^ 2) + η ^ 2 * ∫ (x : Fin 6 → Space), ∑ i, ∑ k, (b x i k * ‖ψ x‖) ^ 2 / 2
  exact L _ _ _ key

notation "Z" => Fin 3 → ℂ
def dz (u : Z → ℂ) (z : Z) (i : Fin 3) : ℂ →L[ℝ] ℂ := (fderiv ℝ u z).comp (ContinuousLinearMap.single ℝ (fun _ => ℂ) i)
lemma dz_eq (u z i v) : dz u z i v=fderiv ℝ u z (Pi.single i v) := rfl
def hs (L : ℂ →L[ℝ] ℂ) : ℝ := (‖L 1‖^2+‖L I‖^2)/2
lemma hs0 (L) : 0≤hs L := by unfold hs; /-> ⊢ 0 ≤ (‖L 1‖ ^ 2 + ‖L I‖ ^ 2) / 2 -/ positivity
lemma lin (L : ℂ →L[ℝ] ℂ) (v : ℂ) : L v=v.re*L 1+v.im*L I := by
  rw [←real_smul,←real_smul,←map_smul,←map_smul,←map_add]; /-> ⊢ L v = L (v.re • 1 + v.im • I) -/ simp
lemma hs_le (L : ℂ →L[ℝ] ℂ) (v) : ‖L v‖^2 ≤ 2*hs L*‖v‖^2 := by
  have := sq_nonneg ‖v.im*L 1-v.re*L I‖
  --> this : 0 ≤ ‖↑v.im * L 1 - ↑v.re * L I‖ ^ 2
  rw [lin]; simp [hs,nsq] at this ⊢; /-> this : 0 ≤ (v.im * (L 1).re - v.re * (L I).re) ^ 2 + (v.im * (L 1).im - v.re * (L I).im) ^ 2  ⊢ (v.re * (L 1).re + v.im * (L I).re) ^ 2 + (v.re * (L 1).im + v.im * (L I).im) ^ 2 ≤ 2 * (((L 1).re ^ 2 + (L 1).im ^ 2 + ((L I).re ^ 2 + (L I).im ^ 2)) / 2) * (v.re ^ 2 + v.im ^ 2) -/ linarith
def ZS (u : Z → ℂ) := ∀ i j z, u (z∘Equiv.swap i j)=u z
def Spec (c1 c3 : ℝ) := ∀ η>0, ∃ (ι : Type) (_ : Fintype ι) (u : ι → Z → ℂ), (∀ n, ContDiff ℝ ∞ (u n)) ∧ (∀ n, ZS (u n)) ∧
  ∀ z, (∀ i v, |∑ n, wedge (u n z) (dz (u n) z i v)-wedge (z i) v| ≤ η*(1+‖v‖^2)) ∧
  (∀ i, ∑ n, hs (dz (u n) z i) ≤ c1*(1+η)) ∧ ∑ i, ∑ n, hs (dz (u n) z i) ≤ c3*(1+η)
def emb : Fin 2 → Fin 3 → Fin 6 := ![![0,1,2],![3,4,5]]
lemma emb_sw : ∀ s, ∀ i j : Fin 6, (i.val < 3 ↔ j.val < 3) → ∃ a b, ∀ m, Equiv.swap i j (emb s m)=emb s (Equiv.swap a b m) := by decide
lemma emb_eq : ∀ s t a b, emb s a=emb t b ↔ s=t ∧ a=b := by decide
lemma emb_sur : ∀ i, ∃ s a, i=emb s a := by decide
lemma emb_sum (f : Fin 6 → ℝ) : ∑ i, f i=∑ s, ∑ a, f (emb s a) := by simp [Fin.sum_univ_succ,emb]; /-> ⊢ f 0 + (f 1 + (f 2 + (f 3 + (f 4 + f 5)))) = f 0 + (f 1 + f 2) + (f 3 + (f 4 + f 5)) -/ ring
lemma PP.spec (h : PP A c) {c1 c3} (S : Spec c1 c3) {w : Space → ℂ} (hw : ContDiff ℝ ∞ w) (M : Space → ℝ)
    (hM : ∀ r (L : ℂ →L[ℝ] ℂ), ∑ k, ‖L (fderiv ℝ w r (ee k))‖^2/2 ≤ M r*hs L) (d : X → ℝ) (hd : Continuous d)
    (l : ∀ (x : X) (τ : Fin 2 → Fin 3 → ℝ), (∀ s a, τ s a ≤ c1) → (∀ s, ∑ a, τ s a ≤ c3) → ∑ s, ∑ a, M (x (emb s a))*τ s a ≤ d x) :
    PP (fun x i k => A x i k+wedge (w (x i)) (fderiv ℝ w (x i) (ee k))) (fun x => c x+d x) := by
  have := hw.continuous; have := scont hw; have := h.a; have := h.cc
  --> this✝² : Continuous w;  this✝¹ : Continuous (fderiv ℝ w);  this✝ : Continuous A;  this : Continuous c
  refine PP.lim h.v (by unfold wedge; fun_prop) (by fun_prop) (fun x i k => 1+‖fderiv ℝ w (x i) (ee k)‖^2) (by fun_prop) d hd fun η hη => ?_
  --> η : ℝ;  hη : η > 0
  --> ⊢ ∃ A', (PP A' fun x => c x + d x + η * d x) ∧ ∀ (x : Fin 6 → Space) (i : Fin 6) (k : Fin 3), |A' x i k - (A x i k + …)| ≤ η * (1 + ‖(fderiv ℝ w (x i)) (ee k)‖ ^ 2)
  obtain ⟨ι,_,u,u1,u2,u3⟩ := S η hη
  --> ι : Type;  w✝ : Fintype ι;  u : ι → (Fin 3 → ℂ) → ℂ;  u1 : ∀ (n : ι), ContDiff ℝ ∞ (u n)
  --> u2 : ∀ (n : ι), ZS (u n)
  --> u3 : ∀ (z : Fin 3 → ℂ), (∀ (i : Fin 3) (v : ℂ), |∑ n, wedge (u n z) ((dz (u n) z i) v) - wedge (z i) v| ≤ η * (1 + ‖v‖ ^ 2)) ∧ (∀ (i : Fin 3), ∑ n, hs (dz (u n) z i) ≤ c1 * (1 + η)) ∧ ∑ i, ∑ n, hs (dz (u n) z i) ≤ c3 * (1 + η)
  let z : Fin 2 → X → Z := fun s x a => w (x (emb s a))
  let U : Fin 2×ι → X → ℂ := fun p x => u p.2 (z p.1 x)
  have U1 (p) : ContDiff ℝ ∞ (U p) := (u1 _).comp (by simp only [z]; /-> p : Fin 2 × ι  ⊢ ContDiff ℝ ∞ fun x a => w (x (emb p.1 a)) -/ fun_prop)
  have U2 (p) : Symm (U p) := fun i j hh x => by
    --> p : Fin 2 × ι;  i j : Fin 6;  hh : ↑i < 3 ↔ ↑j < 3;  x : Fin 6 → Space
    --> ⊢ U p (x ∘ ⇑(Equiv.swap i j)) = U p x
    obtain ⟨a,b,e⟩ := emb_sw p.1 i j hh
    --> a b : Fin 3;  e : ∀ (m : Fin 3), (Equiv.swap i j) (emb p.1 m) = emb p.1 ((Equiv.swap a b) m)
    simp only [U,z,Function.comp,e]; /-> ⊢ (u p.2 fun a_1 => w (x (emb p.1 ((Equiv.swap a b) a_1)))) = u p.2 fun a => w (x (emb p.1 a)) -/ exact u2 _ a b (z p.1 x)
  have dU (s n x t a k) : fderiv ℝ (U (s,n)) x (dir (emb t a) k)=if s=t then dz (u n) (z t x) a (fderiv ℝ w (x (emb t a)) (ee k)) else 0 := by
    have d : HasDerivAt (fun r : ℝ => z s (x+r•dir (emb t a) k)) (fun b => fderiv ℝ w (x (emb s b)) (dir (emb t a) k (emb s b))) 0 :=
      hasDerivAt_pi.2 fun b => sline hw _ _
    rw [(sline (U1 (s,n)) x _).unique ((sdiff' (u1 n) _).hasFDerivAt.comp_hasDerivAt 0 d)]
    --> ⊢ ((fderiv ℝ (u n) (z (s, n).1 (x + 0 • dir (emb t a) k))) fun b => (fderiv ℝ w (x (emb s b))) (dir (emb t a) k (emb s b))) = …
    simp only [zero_smul,add_zero,dz_eq]
    --> ⊢ ((fderiv ℝ (u n) (z s x)) …) = if s = t then (fderiv ℝ (u n) (z t x)) (Pi.single a ((fderiv ℝ w (x (emb t a))) (ee k))) else 0
    split_ifs with e
    --> e : s = t
    --> ⊢ ((fderiv ℝ (u n) (z s x)) fun b => (fderiv ℝ w (x (emb s b))) (dir (emb t a) k (emb s b))) = (fderiv ℝ (u n) (z t x)) (Pi.single a ((fderiv ℝ w (x (emb t a))) (ee k)))
    · subst e; congr 1; ext b; /-> d : HasDerivAt (fun r => z s (x + r • dir (emb s a) k)) (fun b => (fderiv ℝ w (x (emb s b))) (dir (emb s a) k (emb s b))) 0;  b : Fin 3  ⊢ (fderiv ℝ w (x (emb s b))) (dir (emb s a) k (emb s b)) = Pi.single a ((fderiv ℝ w (x (emb s a))) (ee k)) b -/ by_cases e : b=a <;> simp [dir,emb_eq,e]
    --> e : ¬s = t
    --> ⊢ ((fderiv ℝ (u n) (z s x)) fun b => (fderiv ℝ w (x (emb s b))) (dir (emb t a) k (emb s b))) = 0
    · simp [dir,emb_eq,e,←Pi.zero_def]
  refine ⟨_,(h.steps U1 U2 .univ).mono (fun _ _ _ => rfl) (by fun_prop) fun x => ?_,fun x i k => ?_⟩
  --> x : Fin 6 → Space
  --> ⊢ c x + ∑ n, ∑ i, ∑ k, ‖(fderiv ℝ (U n) x) (dir i k)‖ ^ 2 / 2 ≤ c x + d x + η * d x
  · have p : 0<1+η := by linarith
    have := l x (fun s a => (∑ n, hs (dz (u n) (z s x) a))/(1+η)) (fun s a => (div_le_iff₀ p).2 ((u3 _).2.1 a))
      (fun s => by rw [←Finset.sum_div]; /-> s : Fin 2  ⊢ (∑ i, ∑ n, hs (dz (u n) (z s x) i)) / (1 + η) ≤ c3 -/ exact (div_le_iff₀ p).2 (u3 _).2.2)
    --> this : ∑ s, ∑ a, M (x (emb s a)) * ((∑ n, hs (dz (u n) (z s x) a)) / (1 + η)) ≤ d x
    simp only [←mul_div_assoc,←Finset.sum_div,div_le_iff₀ p] at this
    --> this : ∑ i, ∑ i_1, M (x (emb i i_1)) * ∑ n, hs (dz (u n) (z i x) i_1) ≤ d x * (1 + η)
    have t : ∑ p, ∑ i, ∑ k, ‖fderiv ℝ (U p) x (dir i k)‖^2/2 ≤ d x*(1+η) := by
      refine le_trans ?_ this
      --> ⊢ … ≤ ∑ i, ∑ i_1, M (x (emb i i_1)) * ∑ n, hs (dz (u n) (z i x) i_1)
      rw [Finset.sum_comm,emb_sum]; gcongr with s _ a
      --> s : Fin 2;  a✝¹ : s ∈ Finset.univ;  a : Fin 3;  a✝ : a ∈ Finset.univ
      --> ⊢ ∑ x_1, ∑ k, ‖(fderiv ℝ (U x_1) x) (dir (emb s a) k)‖ ^ 2 / 2 ≤ M (x (emb s a)) * ∑ n, hs (dz (u n) (z s x) a)
      rw [Fintype.sum_prod_type,Finset.sum_eq_single s (by intro b _ e; simp [dU,e]) (by simp),Finset.mul_sum]
      --> ⊢ ∑ y, ∑ k, ‖(fderiv ℝ (U (s, y)) x) (dir (emb s a) k)‖ ^ 2 / 2 ≤ ∑ i, M (x (emb s a)) * hs (dz (u i) (z s x) a)
      gcongr with n; /-> n : ι;  a✝ : n ∈ Finset.univ  ⊢ ∑ k, ‖(fderiv ℝ (U (s, n)) x) (dir (emb s a) k)‖ ^ 2 / 2 ≤ M (x (emb s a)) * hs (dz (u n) (z s x) a) -/ simpa only [dU,if_true] using hM _ _
    linarith
  --> x : Fin 6 → Space;  i : Fin 6;  k : Fin 3
  --> ⊢ |A x i k + ∑ n, wedge (U n x) ((fderiv ℝ (U n) x) (dir i k)) - …| ≤ …
  · obtain ⟨s,a,rfl⟩ := emb_sur i
    --> s : Fin 2;  a : Fin 3
    --> ⊢ |A x (emb s a) k + ∑ n, wedge (U n x) ((fderiv ℝ (U n) x) (dir (emb s a) k)) - (A x (emb s a) k + wedge (w (x (emb s a))) ((fderiv ℝ w (x (emb s a))) (ee k)))| ≤ η * (1 + ‖(fderiv ℝ w (x (emb s a))) (ee k)‖ ^ 2)
    rw [Fintype.sum_prod_type,Finset.sum_eq_single s (by intro b _ e; simp [dU,e,wedge]) (by simp)]
    --> ⊢ |A x (emb s a) k + ∑ y, wedge (U (s, y) x) ((fderiv ℝ (U (s, y)) x) (dir (emb s a) k)) - …| ≤ …
    simp only [dU,if_true,add_sub_add_left_eq_sub]
    --> ⊢ |∑ x_1, wedge (U (s, x_1) x) ((dz (u x_1) (z s x) a) ((fderiv ℝ w (x (emb s a))) (ee k))) - …| ≤ …
    exact (u3 (z s x)).1 a _
end
end
end
section
open MeasureTheory Filter Topology
open scoped ContDiff
noncomputable section
section
open Complex ComplexConjugate
lemma st_bd : ∃ C>0, ∀ t, |deriv Real.smoothTransition t| ≤ C := by
  have h : HasCompactSupport (deriv Real.smoothTransition) := HasCompactSupport.intro (isCompact_Icc (a:=(0:ℝ)) (b:=1)) fun x hx => by
    --> x : ℝ;  hx : x ∉ Set.Icc 0 1  ⊢ deriv Real.smoothTransition x = 0
    simp only [Set.mem_Icc,not_and_or,not_le] at hx
    --> hx : x < 0 ∨ 1 < x
    rcases hx with h|h
    --> h : x < 0
    · exact IsLocalMin.deriv_eq_zero (Eventually.of_forall fun y => by simp [Real.smoothTransition.zero_of_nonpos h.le,Real.smoothTransition.nonneg])
    --> h : 1 < x
    · exact IsLocalMax.deriv_eq_zero (Eventually.of_forall fun y => by simp [Real.smoothTransition.one_of_one_le h.le,Real.smoothTransition.le_one])
  obtain ⟨C,hC⟩ := h.exists_bound_of_continuous ((Real.smoothTransition.contDiff (n:=1)).continuous_deriv le_rfl)
  --> C : ℝ;  hC : ∀ (x : ℝ), ‖deriv Real.smoothTransition x‖ ≤ C
  exact ⟨max C 1,by positivity,fun t => (hC t).trans (le_max_left _ _)⟩
lemma wedge_le (u v) : |wedge u v| ≤ ‖u‖*‖v‖ := by
  have := abs_im_le_norm (conj u*v); /-> this : |((starRingEnd ℂ) u * v).im| ≤ ‖(starRingEnd ℂ) u * v‖ -/ simpa [wedge,sub_eq_add_neg] using this
lemma trunc {η : ℝ} (hη : 0<η) : ∃ T : ℂ → ℂ, ContDiff ℝ ∞ T ∧ (∃ δ>0, ∀ u, ‖u‖^2<δ → T u=0) ∧
    ∀ u v, ‖fderiv ℝ T u v‖ ≤ (1+η)*‖v‖ ∧ |wedge (T u) (fderiv ℝ T u v)-wedge u v| ≤ η*‖v‖ := by
  obtain ⟨C,C0,hC⟩ := st_bd
  --> C : ℝ;  C0 : C > 0;  hC : ∀ (t : ℝ), |deriv Real.smoothTransition t| ≤ C
  obtain ⟨a,a0,ha⟩ : ∃ a>0, η=2*C*a := ⟨η/2/C,by positivity,by field_simp⟩
  obtain ⟨δ,d0,hd⟩ : ∃ δ>0, a*(Real.log (δ+δ)-Real.log (η^2))+1=0 := ⟨Real.exp (Real.log (η^2)-1/a)/2,by positivity,by
    --> ⊢ a * (Real.log (Real.exp (Real.log (η ^ 2) - 1 / a) / 2 + Real.exp (Real.log (η ^ 2) - 1 / a) / 2) - Real.log (η ^ 2)) + 1 = 0
    rw [add_halves,Real.log_exp]; field_simp; /-> ⊢ a * Real.log (η ^ 2) - 1 - a * Real.log (η ^ 2) + 1 = 0 -/ ring⟩
  let l := fun u : ℂ => a*(Real.log (‖u‖^2+δ)-Real.log (η^2))+1
  have sl : ContDiff ℝ ∞ l := (contDiff_const.mul ((((contDiff_norm_sq ℝ).add contDiff_const).log (fun u => by positivity)).sub contDiff_const)).add contDiff_const
  have S : ContDiff ℝ ∞ Real.smoothTransition := Real.smoothTransition.contDiff
  have sT : ContDiff ℝ ∞ fun u => Real.smoothTransition (l u) • u := (S.comp sl).smul contDiff_id
  refine ⟨_,sT,⟨δ,d0,fun u h => ?_⟩,fun u v => ?_⟩
  --> u : ℂ;  h : ‖u‖ ^ 2 < δ  ⊢ (l u).smoothTransition • u = 0
  · rw [Real.smoothTransition.zero_of_nonpos,zero_smul]; rw [←hd]; simp only [l]; /-> ⊢ a * (Real.log (‖u‖ ^ 2 + δ) - Real.log (η ^ 2)) + 1 ≤ a * (Real.log (δ + δ) - Real.log (η ^ 2)) + 1 -/ gcongr
  --> u v : ℂ
  --> ⊢ ‖(fderiv ℝ (fun u => (l u).smoothTransition • u) u) v‖ ≤ (1 + η) * ‖v‖ ∧ |wedge ((l u).smoothTransition • u) ((fderiv ℝ (fun u => (l u).smoothTransition • u) u) v) - wedge u v| ≤ η * ‖v‖
  have d : HasDerivAt (fun t : ℝ => u+t•v) v 0 := by simpa using ((hasDerivAt_id' (0:ℝ)).smul_const v).const_add u
  have d2 := ((((d.norm_sq.add_const δ).log (by positivity)).sub_const (Real.log (η^2))).const_mul a).add_const 1
  --> d2 : HasDerivAt (fun x => a * (Real.log (‖u + x • v‖ ^ 2 + δ) - Real.log (η ^ 2)) + 1) (a * (2 * inner ℝ (u + 0 • v) v / (‖u + 0 • v‖ ^ 2 + δ))) 0
  have e := (sline sT u v).unique (((sdiff' S _).hasDerivAt.comp 0 d2).fun_smul d)
  --> e : (fderiv ℝ (fun u => (l u).smoothTransition • u) u) v = (Real.smoothTransition ∘ fun x => a * (Real.log (‖u + x • v‖ ^ 2 + δ) - Real.log (η ^ 2)) + 1) 0 • v + (deriv Real.smoothTransition (a * (Real.log (‖u + 0 • v‖ ^ 2 + δ) - Real.log (η ^ 2)) + 1) * (a * (2 * inner ℝ (u + 0 • v) v / (‖u + 0 • v‖ ^ 2 + δ)))) • (u + 0 • v)
  simp only [Function.comp,zero_smul,add_zero] at e
  --> e : … = (a * (Real.log (‖u‖ ^ 2 + δ) - Real.log (η ^ 2)) + 1).smoothTransition • v + (deriv Real.smoothTransition (a * (Real.log (‖u‖ ^ 2 + δ) - Real.log (η ^ 2)) + 1) * (a * (2 * inner ℝ u v / (‖u‖ ^ 2 + δ)))) • u
  change _ = Real.smoothTransition (l u) • v+(deriv Real.smoothTransition (l u)*_)•u at e
  --> e : … = (l u).smoothTransition • v + (deriv Real.smoothTransition (l u) * …) • u
  rw [e]
  --> ⊢ ‖(l u).smoothTransition • v + (deriv Real.smoothTransition (l u) * (a * (2 * inner ℝ u v / (‖u‖ ^ 2 + δ)))) • u‖ ≤ (1 + η) * ‖v‖ ∧ |wedge ((l u).smoothTransition • u) ((l u).smoothTransition • v + (deriv Real.smoothTransition (l u) * (a * (2 * inner ℝ u v / (‖u‖ ^ 2 + δ)))) • u) - wedge u v| ≤ η * ‖v‖
  have s0 := Real.smoothTransition.nonneg (l u); have s1 := Real.smoothTransition.le_one (l u)
  --> s0 : 0 ≤ (l u).smoothTransition;  s1 : (l u).smoothTransition ≤ 1
  constructor
  --> ⊢ ‖(l u).smoothTransition • v + (deriv Real.smoothTransition (l u) * (a * (2 * inner ℝ u v / (‖u‖ ^ 2 + δ)))) • u‖ ≤ (1 + η) * ‖v‖
  · refine (norm_add_le _ _).trans ?_
    --> ⊢ ‖(l u).smoothTransition • v‖ + ‖…‖ ≤ (1 + η) * ‖v‖
    simp only [norm_smul,Real.norm_eq_abs,abs_mul,abs_div,abs_two,abs_of_pos a0,abs_of_nonneg s0,abs_of_pos (by positivity : 0<‖u‖^2+δ)]
    --> ⊢ (l u).smoothTransition * ‖v‖ + |deriv Real.smoothTransition (l u)| * (a * (2 * |inner ℝ u v| / (‖u‖ ^ 2 + δ))) * ‖u‖ ≤ (1 + η) * ‖v‖
    calc _ ≤ 1*‖v‖+C*(a*(2*(‖u‖*‖v‖)/(‖u‖^2+δ)))*‖u‖ := by gcongr; /-> ⊢ |deriv Real.smoothTransition (l u)| ≤ C -/ exacts [hC _,abs_real_inner_le_norm _ _]
      _ = (1+η*(‖u‖^2/(‖u‖^2+δ)))*‖v‖ := by rw [ha]; /-> ⊢ … = (1 + 2 * C * a * (‖u‖ ^ 2 / (‖u‖ ^ 2 + δ))) * ‖v‖ -/ ring
      _ ≤ _ := by gcongr; /-> ⊢ η * (‖u‖ ^ 2 / (‖u‖ ^ 2 + δ)) ≤ η -/ exact mul_le_of_le_one_right hη.le (div_le_one_of_le₀ (by linarith) (by positivity))
  --> ⊢ |wedge ((l u).smoothTransition • u) ((l u).smoothTransition • v + (deriv Real.smoothTransition (l u) * (a * (2 * inner ℝ u v / (‖u‖ ^ 2 + δ)))) • u) - wedge u v| ≤ η * ‖v‖
  · have w (s t : ℝ) : wedge (s•u) (s•v+t•u)-wedge u v=(s^2-1)*wedge u v := by simp [wedge]; /-> ⊢ s * u.re * (s * v.im + t * u.im) - s * u.im * (s * v.re + t * u.re) - (u.re * v.im - u.im * v.re) = (s ^ 2 - 1) * (u.re * v.im - u.im * v.re) -/ ring
    rw [w,abs_mul]
    --> ⊢ |(l u).smoothTransition ^ 2 - 1| * |wedge u v| ≤ η * ‖v‖
    rcases le_total ‖u‖ η with h|h
    --> h : ‖u‖ ≤ η
    · exact (mul_le_of_le_one_left (abs_nonneg _) (abs_le.2 ⟨by nlinarith,by nlinarith⟩)).trans ((wedge_le _ _).trans (by gcongr))
    --> h : η ≤ ‖u‖
    · rw [Real.smoothTransition.one_of_one_le]; simp; /-> ⊢ 0 ≤ η * ‖v‖ -/ positivity
      --> ⊢ 1 ≤ l u
      have : Real.log (η^2) ≤ Real.log (‖u‖^2+δ) := Real.log_le_log (by positivity) (by nlinarith)
      simp only [l]; /-> ⊢ 1 ≤ a * (Real.log (‖u‖ ^ 2 + δ) - Real.log (η ^ 2)) + 1 -/ nlinarith
lemma ZS.cyc {u} (h : ZS u) (i : Fin 3) (z : Z) : u (z∘Equiv.addRight i)=u z := by
  obtain ⟨a,b,e⟩ : ∃ a b, ∀ j, j+i=Equiv.swap 0 a (Equiv.swap 0 b j) := by revert i; /-> ⊢ ∀ (i : Fin 3), ∃ a b, ∀ (j : Fin 3), j + i = (Equiv.swap 0 a) ((Equiv.swap 0 b) j) -/ decide
  rw [←h 0 a z,←h 0 b (z∘Equiv.swap 0 a)]; congr 1; ext j; /-> j : Fin 3  ⊢ (z ∘ ⇑(Equiv.addRight i)) j = ((z ∘ ⇑(Equiv.swap 0 a)) ∘ ⇑(Equiv.swap 0 b)) j -/ simp [e]
def om : ℂ := ⟨-1/2,√3/2⟩
lemma om2 : om^2+om+1=0 := by
  have := Real.mul_self_sqrt (by norm_num : (0:ℝ)≤3)
  apply Complex.ext <;> simp [om,sq] <;> linarith
lemma om3 : om^3=1 := by linear_combination (om-1)*om2
lemma omc : conj om=om^2 := by
  rw [show om^2=-om-1 by linear_combination om2]; apply Complex.ext <;> norm_num [om]
def za (z : Z) := z 0+om*z 1+om^2*z 2
def zb (z : Z) := z 0+om^2*z 1+om*z 2
def good (z : Z) := (za z^3-zb z^3)*zb z ≠ 0
lemma good_dense : Dense {z : Z | ∀ i, good (z∘Equiv.addRight i)} := by
  rw [Set.setOf_forall]
  --> ⊢ Dense (⋂ i, {x | good (x ∘ ⇑(Equiv.addRight i))})
  refine dense_iInter_of_isOpen (fun i => isOpen_ne_fun (by simp only [za,zb,Function.comp]; fun_prop) continuous_const) fun i => ?_
  --> i : Fin 3  ⊢ Dense {x | good (x ∘ ⇑(Equiv.addRight i))}
  intro z
  --> z : Fin 3 → ℂ  ⊢ z ∈ closure {x | good (x ∘ ⇑(Equiv.addRight i))}
  rw [mem_closure_iff_frequently]
  --> ⊢ ∃ᶠ (x : Fin 3 → ℂ) in 𝓝 z, x ∈ {x | good (x ∘ ⇑(Equiv.addRight i))}
  intro h
  --> h : ∀ᶠ (x : Fin 3 → ℂ) in 𝓝 z, ¬(fun x => x ∈ {x | good (x ∘ ⇑(Equiv.addRight i))}) x  ⊢ False
  have a : ContDiff ℂ ⊤ fun z : Z => (za (z∘Equiv.addRight i)^3-zb (z∘Equiv.addRight i)^3)*zb (z∘Equiv.addRight i) := by
    simp only [za,zb,Function.comp]; /-> ⊢ ContDiff ℂ ω fun z => ((z ((Equiv.addRight i) 0) + om * z ((Equiv.addRight i) 1) + om ^ 2 * z ((Equiv.addRight i) 2)) ^ 3 - (z ((Equiv.addRight i) 0) + om ^ 2 * z ((Equiv.addRight i) 1) + om * z ((Equiv.addRight i) 2)) ^ 3) * (z ((Equiv.addRight i) 0) + om ^ 2 * z ((Equiv.addRight i) 1) + om * z ((Equiv.addRight i) 2)) -/ fun_prop
  have := (a.analyticOnNhd (s:=.univ)).eqOn_zero_of_preconnected_of_eventuallyEq_zero isPreconnected_univ (Set.mem_univ z)
    (h.mono fun _ h => not_not.1 h) (Set.mem_univ (fun j => ![0,1,-1] (j-i)))
  --> this : ((fun z => (za (z ∘ ⇑(Equiv.addRight i)) ^ 3 - zb (z ∘ ⇑(Equiv.addRight i)) ^ 3) * zb (z ∘ ⇑(Equiv.addRight i))) fun j => ![0, 1, -1] (j - i)) = 0 fun j => ![0, 1, -1] (j - i)
  simp [za,zb,-mul_eq_zero] at this
  --> this : ((om + -om ^ 2) ^ 3 - (om ^ 2 + -om) ^ 3) * (om ^ 2 + -om) = 0
  have := om2; /-> this : om ^ 2 + om + 1 = 0 -/ grobner
structure Atm (u : Z → ℂ) : Prop where
  c : Continuous fun z => ‖u z‖^2
  s : ∀ z, u z ≠ 0 ∨ good z → ContDiffAt ℝ ∞ u z
  y : ZS u
def Raw (F : Z → ℂ) (C : Z → ℝ) := ∃ (ι : Type) (_ : Fintype ι) (u : ι → Z → ℂ), (∀ n, Atm (u n)) ∧
  ∀ z, good z → (∀ v, ∑ n, wedge (u n z) (dz (u n) z 0 v)=(F z*v).im) ∧ ∑ n, hs (dz (u n) z 0)=C z
lemma Raw.zero : Raw (fun _ => 0) (fun _ => 0) := ⟨Empty,inferInstance,0,by simp,by simp⟩
lemma Raw.cg {F C F' C'} (h : Raw F C) (e : ∀ z, good z → F' z=F z ∧ C' z=C z) : Raw F' C' := by
  obtain ⟨ι,i,u,a,b⟩ := h
  --> ι : Type;  i : Fintype ι;  u : ι → (Fin 3 → ℂ) → ℂ;  a : ∀ (n : ι), Atm (u n)
  --> b : ∀ (z : Fin 3 → ℂ), good z → (∀ (v : ℂ), ∑ n, wedge (u n z) ((dz (u n) z 0) v) = (F z * v).im) ∧ ∑ n, hs (dz (u n) z 0) = C z
  exact ⟨ι,i,u,a,fun z g => by rw [(e z g).1,(e z g).2]; /-> z : Fin 3 → ℂ;  g : good z  ⊢ (∀ (v : ℂ), ∑ n, wedge (u n z) ((dz (u n) z 0) v) = (F z * v).im) ∧ ∑ n, hs (dz (u n) z 0) = C z -/ exact b z g⟩
lemma Raw.add {F C F' C'} (h : Raw F C) (k : Raw F' C') : Raw (fun z => F z+F' z) (fun z => C z+C' z) := by
  obtain ⟨ι,i,u,a,b⟩ := h; obtain ⟨κ,j,w,c,d⟩ := k
  --> ι : Type;  i : Fintype ι;  u : ι → (Fin 3 → ℂ) → ℂ;  a : ∀ (n : ι), Atm (u n)
  --> b : ∀ (z : Fin 3 → ℂ), good z → (∀ (v : ℂ), ∑ n, wedge (u n z) ((dz (u n) z 0) v) = (F z * v).im) ∧ ∑ n, hs (dz (u n) z 0) = C z
  --> κ : Type;  j : Fintype κ;  w : κ → (Fin 3 → ℂ) → ℂ;  c : ∀ (n : κ), Atm (w n)
  --> d : ∀ (z : Fin 3 → ℂ), good z → (∀ (v : ℂ), ∑ n, wedge (w n z) ((dz (w n) z 0) v) = (F' z * v).im) ∧ ∑ n, hs (dz (w n) z 0) = C' z
  exact ⟨ι⊕κ,inferInstance,Sum.elim u w,by simp [a,c],fun z g => by simp [-mul_im,b z g,d z g,add_mul]⟩
lemma Raw.mul {F C} (h : Raw F C) {r : ℝ} (hr : 0≤r) : Raw (fun z => r*F z) (fun z => r*C z) := by
  obtain ⟨ι,i,u,a,b⟩ := h
  --> ι : Type;  i : Fintype ι;  u : ι → (Fin 3 → ℂ) → ℂ;  a : ∀ (n : ι), Atm (u n)
  --> b : ∀ (z : Fin 3 → ℂ), good z → (∀ (v : ℂ), ∑ n, wedge (u n z) ((dz (u n) z 0) v) = (F z * v).im) ∧ ∑ n, hs (dz (u n) z 0) = C z
  obtain ⟨s,rfl⟩ : ∃ s, r=s^2 := ⟨√r,(Real.sq_sqrt hr).symm⟩
  --> ⊢ Raw (fun z => ↑(s ^ 2) * F z) fun z => s ^ 2 * C z
  refine ⟨ι,i,fun n z => s•u n z,fun n => ⟨?_,fun z h => ((a n).s z (h.imp_left right_ne_zero_of_smul)).const_smul s,fun i j z => by simp only [(a n).y i j]⟩,fun z g => ?_⟩
  --> n : ι  ⊢ Continuous fun z => ‖(fun n z => s • u n z) n z‖ ^ 2
  · simp only [norm_smul,mul_pow]; /-> ⊢ Continuous fun z => ‖s‖ ^ 2 * ‖u n z‖ ^ 2 -/ exact continuous_const.mul (a n).c
  --> z : Fin 3 → ℂ;  g : good z
  --> ⊢ (∀ (v : ℂ), ∑ n, wedge ((fun n z => s • u n z) n z) ((dz ((fun n z => s • u n z) n) z 0) v) = ((fun z => ↑(s ^ 2) * F z) z * v).im) ∧ ∑ n, hs (dz ((fun n z => s • u n z) n) z 0) = (fun z => s ^ 2 * C z) z
  have d (n v) : dz (fun z => s•u n z) z 0 v=s•dz (u n) z 0 v := by
    rw [dz_eq,fderiv_fun_const_smul (((a n).s z (.inr g)).differentiableAt (by simp))]; /-> ⊢ (s • fderiv ℝ (u n) z) (Pi.single 0 v) = s • (dz (u n) z 0) v -/ rfl
  simp only [mul_assoc,im_ofReal_mul,←(b z g).1,←(b z g).2,Finset.mul_sum,hs,d]
  --> ⊢ (∀ (v : ℂ), ∑ x, wedge (s • u x z) (s • (dz (u x) z 0) v) = ∑ i, s ^ 2 * wedge (u i z) ((dz (u i) z 0) v)) ∧ ∑ n, (‖s • (dz (u n) z 0) 1‖ ^ 2 + ‖s • (dz (u n) z 0) I‖ ^ 2) / 2 = ∑ i, s ^ 2 * ((‖(dz (u i) z 0) 1‖ ^ 2 + ‖(dz (u i) z 0) I‖ ^ 2) / 2)
  exact ⟨fun v => Finset.sum_congr rfl fun n _ => by simp [wedge]; ring,Finset.sum_congr rfl fun n _ => by simp [mul_pow]; /-> n : ι;  x✝ : n ∈ Finset.univ  ⊢ (s ^ 2 * ‖(dz (u n) z 0) 1‖ ^ 2 + s ^ 2 * ‖(dz (u n) z 0) I‖ ^ 2) / 2 = s ^ 2 * ((‖(dz (u n) z 0) 1‖ ^ 2 + ‖(dz (u n) z 0) I‖ ^ 2) / 2) -/ ring⟩
lemma Raw.one {u F C} (a : Atm u) (h : ∀ z, good z → ∃ G H : ℂ, (∀ v, HasDerivAt (fun t : ℝ => u (z+t•(Pi.single 0 v : Z))) (G*v+H*conj v) 0) ∧
    F z=conj (u z)*G-u z*conj H ∧ C z=‖G‖^2+‖H‖^2) : Raw F C := by
  refine ⟨Unit,inferInstance,fun _ => u,fun _ => a,fun z g => ?_⟩
  --> z : Fin 3 → ℂ;  g : good z
  --> ⊢ (∀ (v : ℂ), ∑ n, wedge ((fun x => u) n z) ((dz ((fun x => u) n) z 0) v) = (F z * v).im) ∧ ∑ n, hs (dz ((fun x => u) n) z 0) = C z
  obtain ⟨G,H,d,e,f⟩ := h z g
  --> G H : ℂ
  --> d : ∀ (v : ℂ), HasDerivAt (fun t => u (z + t • Pi.single 0 v)) (G * v + H * (starRingEnd ℂ) v) 0
  --> e : F z = (starRingEnd ℂ) (u z) * G - u z * (starRingEnd ℂ) H;  f : C z = ‖G‖ ^ 2 + ‖H‖ ^ 2
  have k (v) := (lineD ((a.s z (.inr g)).differentiableAt (by simp)) _).unique (d v)
  --> k : ∀ (v : ℂ), (fderiv ℝ u z) (Pi.single 0 v) = G * v + H * (starRingEnd ℂ) v
  simp [hs,dz_eq,k,e,f,nsq,wedge]; exact ⟨fun v => by ring,by ring⟩
lemma Raw.spec {C c1 c3} (h : Raw (fun z => conj (z 0)) C) (p1 : 0≤c1) (h1 : ∀ z, good z → C z ≤ c1)
    (h3 : ∀ z : Z, (∀ i, good (z∘Equiv.addRight i)) → ∑ i, C (z∘Equiv.addRight i) ≤ c3) : Spec c1 c3 := by
  obtain ⟨ι,I,u,a,b⟩ := h
  --> ι : Type;  I : Fintype ι;  u : ι → (Fin 3 → ℂ) → ℂ;  a : ∀ (n : ι), Atm (u n)
  --> b : ∀ (z : Fin 3 → ℂ), good z → (∀ (v : ℂ), ∑ n, wedge (u n z) ((dz (u n) z 0) v) = ((fun z => (starRingEnd ℂ) (z 0)) z * v).im) ∧ ∑ n, hs (dz (u n) z 0) = C z
  intro η hη
  --> η : ℝ;  hη : η > 0
  --> ⊢ ∃ ι x u, (∀ (n : ι), ContDiff ℝ ∞ (u n)) ∧ (∀ (n : ι), ZS (u n)) ∧ ∀ (z : Fin 3 → ℂ), (∀ (i : Fin 3) (v : ℂ), |∑ n, wedge (u n z) ((dz (u n) z i) v) - wedge (z i) v| ≤ η * (1 + ‖v‖ ^ 2)) ∧ (∀ (i : Fin 3), ∑ n, hs (dz (u n) z i) ≤ c1 * (1 + η)) ∧ ∑ i, ∑ n, hs (dz (u n) z i) ≤ c3 * (1 + η)
  obtain ⟨e,⟨e1,e2⟩,e0⟩ : ∃ e : ℝ, ((1+e)^2<1+η ∧ e*(Fintype.card ι+2*c1)<η) ∧ 0<e :=
    ((((ContinuousAt.eventually_lt (x₀:=(0:ℝ)) (by fun_prop) (by fun_prop) (by simpa)).and
      (ContinuousAt.eventually_lt (by fun_prop) (by fun_prop) (by simpa))).filter_mono (nhdsWithin_le_nhds (s:=Set.Ioi 0))).and self_mem_nhdsWithin).exists
  obtain ⟨T,sT,⟨δ,d0,hd⟩,hT⟩ := trunc e0
  --> T : ℂ → ℂ;  sT : ContDiff ℝ ∞ T
  --> hT : ∀ (u v : ℂ), ‖(fderiv ℝ T u) v‖ ≤ (1 + e) * ‖v‖ ∧ |wedge (T u) ((fderiv ℝ T u) v) - wedge u v| ≤ e * ‖v‖
  --> δ : ℝ;  d0 : δ > 0;  hd : ∀ (u : ℂ), ‖u‖ ^ 2 < δ → T u = 0
  let w := fun n z => T (u n z)
  have sw (n) : ContDiff ℝ ∞ (w n) := contDiff_iff_contDiffAt.2 fun z => by
    --> n : ι;  z : Fin 3 → ℂ  ⊢ ContDiffAt ℝ ∞ (w n) z
    by_cases h : u n z=0
    --> h : u n z = 0
    · exact (contDiffAt_const (c:=0)).congr_of_eventuallyEq (((a n).c.continuousAt.eventually_lt (continuousAt_const (y:=δ)) (by simpa [h])).mono fun y => hd _)
    --> h : ¬u n z = 0
    · exact sT.contDiffAt.comp z ((a n).s z (.inl h))
  have yw (n) : ZS (w n) := fun i j z => congrArg T ((a n).y i j z)
  have ds (n z i v) (g : good (z∘Equiv.addRight i)) : dz (w n) z i v=fderiv ℝ T (u n (z∘Equiv.addRight i)) (dz (u n) (z∘Equiv.addRight i) 0 v) := by
    have := (sdiff' sT _).hasFDerivAt.comp_hasDerivAt 0 (lineD (((a n).s _ (.inr g)).differentiableAt (by simp)) (Pi.single 0 v))
    --> this : HasDerivAt (T ∘ fun t => u n (z ∘ ⇑(Equiv.addRight i) + t • Pi.single 0 v)) ((fderiv ℝ T (u n (z ∘ ⇑(Equiv.addRight i) + 0 • Pi.single 0 v))) ((fderiv ℝ (u n) (z ∘ ⇑(Equiv.addRight i))) (Pi.single 0 v))) 0
    simp only [zero_smul,add_zero] at this
    --> this : HasDerivAt … ((fderiv ℝ T (u n (z ∘ ⇑(Equiv.addRight i)))) …) 0
    refine (sline (sw n) z (Pi.single i v)).unique (this.congr_of_eventuallyEq (.of_forall fun t => ?_))
    --> t : ℝ
    --> ⊢ (fun t => w n (z + t • Pi.single i v)) t = (T ∘ fun t => u n (z ∘ ⇑(Equiv.addRight i) + t • Pi.single 0 v)) t
    simp only [w,Function.comp_apply]; rw [←(a n).y.cyc i]; congr 2; ext j
    --> j : Fin 3
    --> ⊢ ((z + t • Pi.single i v) ∘ ⇑(Equiv.addRight i)) j = (z ∘ ⇑(Equiv.addRight i) + t • Pi.single 0 v) j
    simp [Pi.single_apply,Equiv.swap_apply_eq_iff]
  have cs (z i) (g : good (z∘Equiv.addRight i)) : ∑ n, hs (dz (w n) z i) ≤ C (z∘Equiv.addRight i)*(1+η) := by
    rw [←(b _ g).2,Finset.sum_mul]; gcongr with n
    --> n : ι;  a✝ : n ∈ Finset.univ
    --> ⊢ hs (dz (w n) z i) ≤ hs (dz (u n) (z ∘ ⇑(Equiv.addRight i)) 0) * (1 + η)
    refine le_trans ?_ (mul_le_mul_of_nonneg_left e1.le (hs0 _))
    --> ⊢ hs (dz (w n) z i) ≤ hs (dz (u n) (z ∘ ⇑(Equiv.addRight i)) 0) * (1 + e) ^ 2
    simp only [hs,ds _ _ _ _ g]
    --> ⊢ (‖(fderiv ℝ T (u n (z ∘ ⇑(Equiv.addRight i)))) (… 1)‖ ^ 2 + ‖(fderiv ℝ T (u n (z ∘ ⇑(Equiv.addRight i)))) ((dz (u n) (z ∘ ⇑(Equiv.addRight i)) 0) Complex.I)‖ ^ 2) / 2 ≤ (‖(dz (u n) (z ∘ ⇑(Equiv.addRight i)) 0) 1‖ ^ 2 + ‖(dz (u n) (z ∘ ⇑(Equiv.addRight i)) 0) Complex.I‖ ^ 2) / 2 * (1 + e) ^ 2
    grw [(hT _ _).1,(hT _ _).1]; /-> ⊢ (((1 + e) * …) ^ 2 + ((1 + e) * …) ^ 2) / 2 ≤ (‖(dz (u n) (z ∘ ⇑(Equiv.addRight i)) 0) 1‖ ^ 2 + ‖(dz (u n) (z ∘ ⇑(Equiv.addRight i)) 0) Complex.I‖ ^ 2) / 2 * (1 + e) ^ 2 -/ linarith
  have cl {f : Z → ℝ} {c : ℝ} (hf : Continuous f) (h : ∀ z : Z, (∀ i, good (z∘Equiv.addRight i)) → f z ≤ c) : ∀ z, f z ≤ c :=
    good_dense.induction h (isClosed_le hf continuous_const)
  have k1 := fun n => (sw n).continuous; have k2 := fun n => scont (sw n)
  --> k1 : ∀ (n : ι), Continuous (w n);  k2 : ∀ (n : ι), Continuous (fderiv ℝ (w n))
  refine ⟨ι,I,w,sw,yw,fun z => ⟨fun i v => ?_,fun i => ?_,?_⟩⟩ <;> revert z <;>
    refine cl (by clear_value w; simp only [hs,wedge,dz_eq]; fun_prop) fun z g => ?_
  --> i : Fin 3;  v : ℂ;  z : Fin 3 → ℂ;  g : ∀ (i : Fin 3), good (z ∘ ⇑(Equiv.addRight i))
  --> ⊢ |∑ n, wedge (w n z) ((dz (w n) z i) v) - wedge (z i) v| ≤ η * (1 + ‖v‖ ^ 2)
  · have q := b _ (g i)
    --> q : (∀ (v : ℂ), ∑ n, wedge (u n (z ∘ ⇑(Equiv.addRight i))) ((dz (u n) (z ∘ ⇑(Equiv.addRight i)) 0) v) = ((fun z => (starRingEnd ℂ) (z 0)) (z ∘ ⇑(Equiv.addRight i)) * v).im) ∧ ∑ n, hs (dz (u n) (z ∘ ⇑(Equiv.addRight i)) 0) = C (z ∘ ⇑(Equiv.addRight i))
    have : wedge (z i) v=(conj ((z∘Equiv.addRight i) 0)*v).im := by simp [wedge]; /-> ⊢ (z i).re * v.im - (z i).im * v.re = (z i).re * v.im + -((z i).im * v.re) -/ ring
    rw [this,←q.1,←Finset.sum_sub_distrib]
    --> ⊢ |∑ x, (wedge (w x z) ((dz (w x) z i) v) - wedge (u x (z ∘ ⇑(Equiv.addRight i))) ((dz (u x) (z ∘ ⇑(Equiv.addRight i)) 0) v))| ≤ η * (1 + ‖v‖ ^ 2)
    refine (Finset.abs_sum_le_sum_abs _ _).trans ((Finset.sum_le_sum (g:=fun n => e*(1+2*hs (dz (u n) (z∘Equiv.addRight i) 0)*‖v‖^2)) fun n _ => ?_).trans ?_)
    --> n : ι;  x✝ : n ∈ Finset.univ
    --> ⊢ |wedge (w n z) ((dz (w n) z i) v) - wedge (u n (z ∘ ⇑(Equiv.addRight i))) ((dz (u n) (z ∘ ⇑(Equiv.addRight i)) 0) v)| ≤ e * (1 + 2 * hs (dz (u n) (z ∘ ⇑(Equiv.addRight i)) 0) * ‖v‖ ^ 2)
    · rw [ds _ _ _ _ (g i),←(yw n).cyc i z]; refine (hT _ _).2.trans ?_
      --> ⊢ e * ‖… v‖ ≤ …
      gcongr; have := hs_le (dz (u n) (z∘Equiv.addRight i) 0) v; /-> this : ‖(dz (u n) (z ∘ ⇑(Equiv.addRight i)) 0) v‖ ^ 2 ≤ 2 * hs (dz (u n) (z ∘ ⇑(Equiv.addRight i)) 0) * ‖v‖ ^ 2  ⊢ ‖(dz (u n) (z ∘ ⇑(Equiv.addRight i)) 0) v‖ ≤ 1 + 2 * hs (dz (u n) (z ∘ ⇑(Equiv.addRight i)) 0) * ‖v‖ ^ 2 -/ nlinarith
    --> ⊢ ∑ i_1, e * (1 + 2 * hs (dz (u i_1) (z ∘ ⇑(Equiv.addRight i)) 0) * ‖v‖ ^ 2) ≤ η * (1 + ‖v‖ ^ 2)
    · simp only [←Finset.mul_sum,Finset.sum_add_distrib,←Finset.sum_mul,q.2]
      --> ⊢ e * (∑ x, 1 + 2 * C (z ∘ ⇑(Equiv.addRight i)) * ‖v‖ ^ 2) ≤ η * (1 + ‖v‖ ^ 2)
      grw [h1 _ (g i),←e2]; simp
      --> ⊢ e * (↑(Fintype.card ι) + 2 * c1 * ‖v‖ ^ 2) ≤ e * (↑(Fintype.card ι) + 2 * c1) * (1 + ‖v‖ ^ 2)
      have : 0≤e*(Fintype.card ι*‖v‖^2+2*c1) := by positivity
      linarith
  --> i : Fin 3;  z : Fin 3 → ℂ;  g : ∀ (i : Fin 3), good (z ∘ ⇑(Equiv.addRight i))
  --> ⊢ ∑ n, hs (dz (w n) z i) ≤ c1 * (1 + η)
  · grw [cs z i (g i),h1 _ (g i)]
  --> z : Fin 3 → ℂ;  g : ∀ (i : Fin 3), good (z ∘ ⇑(Equiv.addRight i))
  --> ⊢ ∑ i, ∑ n, hs (dz (w n) z i) ≤ c3 * (1 + η)
  · grw [←h3 z g,Finset.sum_mul]; /-> ⊢ ∑ i, ∑ n, hs (dz (w n) z i) ≤ ∑ i, C (z ∘ ⇑(Equiv.addRight i)) * (1 + η) -/ exact Finset.sum_le_sum fun i _ => cs z i (g i)
end
end
end
section
open MeasureTheory Filter Topology
open scoped ContDiff
noncomputable section
section
open Complex ComplexConjugate
abbrev P1 := List ℤ
abbrev P2 := List P1
def e1 (y : ℂ) : P1 → ℂ | [] => 0 | c::l => c+y*e1 y l
def e2 (x : ℂ) : P2 → ℂ | [] => 0 | c::l => e1 (conj x) c+x*e2 x l
def zp {α : Type} (f : α → α → α) (a : List α) : List α → List α :=
  List.rec (fun b => b) (fun c l r b => List.rec (c::l) (fun d m _ => f c d::r m) b) a
def ia (a b : ℤ) : ℤ := Int.rec (fun m => Int.rec (fun n => .ofNat (m.add n))
  (fun n => Bool.rec (.ofNat (m.sub n.succ)) (.negSucc (n.sub m)) (m.ble n)) b)
  (fun m => Int.rec (fun n => Bool.rec (.ofNat (n.sub m.succ)) (.negSucc (m.sub n)) (n.ble m)) (fun n => .negSucc ((m.add n).add 1)) b) a
@[simp] lemma ia_eq (a b) : ia a b=a+b := by
  have k (m n : ℕ) : (Bool.rec (.ofNat (m.sub n.succ)) (.negSucc (n.sub m)) (m.ble n) : ℤ)=m-n-1 := by
    cases h : m.ble n
    --> h : m.ble n = false
    --> ⊢ Bool.rec (Int.ofNat (m.sub n.succ)) (Int.negSucc (n.sub m)) false = ↑m - ↑n - 1
    · have := mt Nat.ble_eq_true_of_le (ne_true_of_eq_false h); simp; /-> this : ¬m ≤ n  ⊢ ↑(m - (n + 1)) = ↑m - ↑n - 1 -/ omega
    --> h : m.ble n = true  ⊢ Bool.rec (Int.ofNat (m.sub n.succ)) (Int.negSucc (n.sub m)) true = ↑m - ↑n - 1
    · have := Nat.le_of_ble_eq_true h; simp; /-> this : m ≤ n  ⊢ Int.negSucc (n - m) = ↑m - ↑n - 1 -/ omega
  rcases a with m|m <;> rcases b with n|n <;> simp only [ia,k] <;> simp <;> omega
def nng (n : ℕ) : ℤ := Bool.rec (.negSucc (n.sub 1)) (.ofNat 0) (n.beq 0)
lemma nng_eq (n) : nng n= -n := by cases n <;> rfl
def imu (a b : ℤ) : ℤ := Int.rec (fun m => Int.rec (fun n => .ofNat (m.mul n)) (fun n => nng (m.mul n.succ)) b)
  (fun m => Int.rec (fun n => nng (m.succ.mul n)) (fun n => .ofNat (m.succ.mul n.succ)) b) a
@[simp] lemma imu_eq (a b) : imu a b=a*b := by
  rcases a with m|m <;> rcases b with n|n <;> simp only [imu,nng_eq] <;> simp [Int.negSucc_eq] <;> ring
def iz (a : ℤ) : Bool := Int.rec (fun m => m.beq 0) (fun _ => false) a
@[simp] lemma iz_eq (a) : iz a=true ↔ a=0 := by cases a <;> simp [iz]
def mp {α β : Type} (f : α → β) (l : List α) : List β := List.rec [] (fun a _ r => f a::r) l
@[simp] lemma mp_eq {α β} (f : α → β) (l) : mp f l=l.map f := by
  induction l with
  | nil => rfl
  | cons a l h => exact congrArg _ h
def a2 : P2 → P2 → P2 := zp (zp ia)
def s1 (c : ℤ) (l : P1) : P1 := List.rec [] (fun d _ r => imu c d::r) l
def m1 (a b : P1) : P1 := List.rec [] (fun c l r => bif iz c then (bif l.isEmpty then [] else 0::r) else zp ia (s1 c b) (0::r)) a
def m2 (a b : P2) : P2 := List.rec [] (fun c _ r => a2 (mp (fun d => List.rec [] (fun _ _ _ => m1 c d) d) b) ([]::r)) a
def s2 (c : ℤ) (l : P2) : P2 := l.map (s1 c)
def tp : P2 → P2 | [] => [] | c::l => a2 (c.map fun d => bif iz d then [] else [d]) ((tp l).map fun r => bif r.isEmpty then [] else 0::r)
@[simp] lemma e_a1 (y a b) : e1 y (zp ia a b)=e1 y a+e1 y b := by
  induction a generalizing b with
  --> ⊢ e1 y (zp ia [] b) = e1 y [] + e1 y b
  | nil => simp [zp,e1]
  --> c : ℤ;  l : List ℤ;  h : ∀ (b : List ℤ), e1 y (zp ia l b) = e1 y l + e1 y b
  --> ⊢ e1 y (zp ia (c :: l) b) = e1 y (c :: l) + e1 y b
  | cons c l h => cases b; simp [zp,e1]; rename_i d m; change e1 y (ia c d::zp ia l m)=_; simp [e1,h]; /-> d : ℤ;  m : List ℤ  ⊢ ↑c + ↑d + y * (e1 y l + e1 y m) = ↑c + y * e1 y l + (↑d + y * e1 y m) -/ ring
@[simp] lemma e_a2 (x a b) : e2 x (a2 a b)=e2 x a+e2 x b := by
  induction a generalizing b with
  --> ⊢ e2 x (a2 [] b) = e2 x [] + e2 x b
  | nil => simp [a2,zp,e2]
  --> c : P1;  l : List P1;  h : ∀ (b : P2), e2 x (a2 l b) = e2 x l + e2 x b
  --> ⊢ e2 x (a2 (c :: l) b) = e2 x (c :: l) + e2 x b
  | cons c l h => rcases b with _|⟨d,m⟩; simp [a2,zp,e2]; change e2 x (zp ia c d::a2 l m)=_; simp [e2,h]; /-> d : P1;  m : List P1  ⊢ e1 ((starRingEnd ℂ) x) c + e1 ((starRingEnd ℂ) x) d + x * (e2 x l + e2 x m) = e1 ((starRingEnd ℂ) x) c + x * e2 x l + (e1 ((starRingEnd ℂ) x) d + x * e2 x m) -/ ring
@[simp] lemma e_s1 (y c a) : e1 y (s1 c a)=c*e1 y a := by
  induction a with
  --> ⊢ e1 y (s1 c []) = ↑c * e1 y []
  | nil => simp [s1,e1]
  --> d : ℤ;  l : List ℤ;  h : e1 y (s1 c l) = ↑c * e1 y l  ⊢ e1 y (s1 c (d :: l)) = ↑c * e1 y (d :: l)
  | cons d l h => change e1 y (imu c d::s1 c l)=_; simp [e1,h]; /-> ⊢ ↑c * ↑d + y * (↑c * e1 y l) = ↑c * (↑d + y * e1 y l) -/ ring
lemma e_map (x k) (f : P1 → P1) (hf : ∀ a, e1 (conj x) (f a)=k*e1 (conj x) a) (b : P2) : e2 x (b.map f)=k*e2 x b := by
  induction b <;> simp [e2, *]; /-> head✝ : P1;  tail✝ : List P1;  tail_ih✝ : e2 x (List.map f tail✝) = k * e2 x tail✝  ⊢ k * e1 ((starRingEnd ℂ) x) head✝ + x * (k * e2 x tail✝) = k * (e1 ((starRingEnd ℂ) x) head✝ + x * e2 x tail✝) -/ ring
@[simp] lemma e_s2 (x c a) : e2 x (s2 c a)=c*e2 x a := e_map _ _ _ (e_s1 _ _) _
@[simp] lemma e_m1 (y a b) : e1 y (m1 a b)=e1 y a*e1 y b := by
  induction a with
  --> ⊢ e1 y (m1 [] b) = e1 y [] * e1 y b
  | nil => simp [m1,e1]
  | cons c l h =>
    --> c : ℤ;  l : List ℤ;  h : e1 y (m1 l b) = e1 y l * e1 y b
    --> ⊢ e1 y (m1 (c :: l) b) = e1 y (c :: l) * e1 y b
    change e1 y (bif iz c then (bif l.isEmpty then [] else 0::m1 l b) else zp ia (s1 c b) (0::m1 l b))=_
    --> ⊢ e1 y (bif iz c then bif l.isEmpty then [] else 0 :: m1 l b else zp ia (s1 c b) (0 :: m1 l b)) = e1 y (c :: l) * e1 y b
    simp only [Bool.cond_eq_ite]; /-> ⊢ e1 y (if iz c = true then if l.isEmpty = true then [] else 0 :: m1 l b else zp ia (s1 c b) (0 :: m1 l b)) = e1 y (c :: l) * e1 y b -/ split_ifs <;> simp_all [e1] <;> ring
@[simp] lemma e_m2 (x a b) : e2 x (m2 a b)=e2 x a*e2 x b := by
  induction a with
  --> ⊢ e2 x (m2 [] b) = e2 x [] * e2 x b
  | nil => simp [m2,e2]
  | cons c l h =>
    --> c : P1;  l : List P1;  h : e2 x (m2 l b) = e2 x l * e2 x b
    --> ⊢ e2 x (m2 (c :: l) b) = e2 x (c :: l) * e2 x b
    change e2 x (a2 _ ([]::m2 l b))=_
    --> ⊢ e2 x (a2 (mp (fun d => List.rec [] (fun x x_1 x_2 => m1 c d) d) b) ([] :: m2 l b)) = e2 x (c :: l) * e2 x b
    rw [e_a2,mp_eq,e_map x (e1 (conj x) c) _ (by intro a; cases a <;> simp [e1])]; simp [e2,e1,h]; /-> ⊢ e1 ((starRingEnd ℂ) x) c * e2 x b + x * (e2 x l * e2 x b) = (e1 ((starRingEnd ℂ) x) c + x * e2 x l) * e2 x b -/ ring
@[simp] lemma e_tp (x a) : e2 x (tp a)=conj (e2 x a) := by
  induction a with
  --> ⊢ e2 x (tp []) = (starRingEnd ℂ) (e2 x [])
  | nil => simp [tp,e2]
  | cons c l h =>
    --> c : P1;  l : List P1;  h : e2 x (tp l) = (starRingEnd ℂ) (e2 x l)
    --> ⊢ e2 x (tp (c :: l)) = (starRingEnd ℂ) (e2 x (c :: l))
    rw [tp,e_a2,e_map x (conj x) _ (by intro a; cases a <;> simp [e1]),h]; simp [e2]
    --> ⊢ e2 x (List.map (fun d => bif iz d then [] else [d]) c) = (starRingEnd ℂ) (e1 ((starRingEnd ℂ) x) c)
    induction c with
    --> ⊢ e2 x (List.map (fun d => bif iz d then [] else [d]) []) = (starRingEnd ℂ) (e1 ((starRingEnd ℂ) x) [])
    | nil => simp [e1,e2]
    --> d : ℤ;  m : List ℤ
    --> k : e2 x (List.map (fun d => bif iz d then [] else [d]) m) = (starRingEnd ℂ) (e1 ((starRingEnd ℂ) x) m)
    --> ⊢ e2 x (List.map … (d :: m)) = (starRingEnd ℂ) (e1 ((starRingEnd ℂ) x) (d :: m))
    | cons d m k => simp only [List.map,e2,k]; /-> ⊢ e1 ((starRingEnd ℂ) x) (bif iz d then [] else [d]) + x * (starRingEnd ℂ) (e1 ((starRingEnd ℂ) x) m) = … -/ by_cases q : d=0 <;> simp [e1,q,Bool.cond_eq_ite]
def mo1 (c : ℤ) : ℕ → P1 | 0 => [c] | j+1 => 0::mo1 c j
def mo (c : ℤ) (j : ℕ) : ℕ → P2 | 0 => [mo1 c j] | i+1 => []::mo c j i
@[simp] lemma e_mo (x c j i) : e2 x (mo c j i)=c*x^i*conj x^j := by
  have (y : ℂ) : e1 y (mo1 c j)=c*y^j := by induction j <;> simp [mo1,e1, *]; /-> a✝ : e1 y (mo1 c n✝) = ↑c * y ^ n✝  ⊢ y * (↑c * y ^ n✝) = ↑c * y ^ (n✝ + 1) -/ ring
  induction i <;> simp [mo,e2,e1, *]; /-> a✝ : e2 x (mo c j n✝) = ↑c * x ^ n✝ * (starRingEnd ℂ) x ^ j  ⊢ x * (↑c * x ^ n✝ * (starRingEnd ℂ) x ^ j) = ↑c * x ^ (n✝ + 1) * (starRingEnd ℂ) x ^ j -/ ring
def ss (x : ℂ) : ℂ := 1+x*conj x
lemma ss_eq (x) : ss x=(1+‖x‖^2 : ℝ) := by simp [ss,mul_conj']
lemma ss0 (x) : ss x≠0 := by rw [ss_eq,ofReal_ne_zero]; positivity
def ms (a : P2) : ℕ → P2 | 0 => a | n+1 => a2 (ms a n) ([]::mp (fun r => List.rec [] (fun _ _ _ => 0::r) r) (ms a n))
@[simp] lemma e_ms (x a n) : e2 x (ms a n)=ss x^n*e2 x a := by
  induction n with
  --> ⊢ e2 x (ms a 0) = ss x ^ 0 * e2 x a
  | zero => simp [ms]
  --> h : e2 x (ms a n) = ss x ^ n * e2 x a  ⊢ e2 x (ms a (n + 1)) = ss x ^ (n + 1) * e2 x a
  | succ n h => rw [ms,e_a2,e2,mp_eq,e_map x (conj x) _ (by intro a; cases a <;> simp [e1]),h]; simp [e1,ss]; /-> ⊢ (1 + x * (starRingEnd ℂ) x) ^ n * e2 x a + x * ((starRingEnd ℂ) x * ((1 + x * (starRingEnd ℂ) x) ^ n * e2 x a)) = (1 + x * (starRingEnd ℂ) x) ^ (n + 1) * e2 x a -/ ring
abbrev Mon := ℤ×ℕ×ℕ
def mv (p q : ℕ) (m : Mon) (a b : ℂ) : ℂ := m.1*(a^m.2.1*b^(p-m.2.1)*conj (a^m.2.2*b^(q-m.2.2)))
def sv (p q : ℕ) (l : List Mon) (z : Z) : ℂ := (l.map fun m => mv p q m (za z) (zb z)).sum
def sm {α} (f : α → P2) : List α → P2 | [] => [] | m::l => a2 (f m) (sm f l)
def d0 : List Mon → P2 := sm fun (c,i,j) => mo c j i
def d1 (p : ℕ) : List Mon → P2 := sm fun (c,i,j) => a2 (mo (c*i) j (i-1)) (mo (c*(p-i:ℕ)) j i)
def d2 (q : ℕ) : List Mon → P2 := sm fun (c,i,j) => a2 (mo (c*j) (j-1) i) (mo (c*(q-j:ℕ)) j i)
def zx (z : Z) := za z/zb z
lemma za_eq {z} (h : zb z≠0) : za z=zx z*zb z := by simp [zx,h]
def Jet (f : Z → ℂ) (z : Z) (c f0 f1 f2 : ℂ) := f z=c*f0 ∧
  ∀ v, HasDerivAt (fun t : ℝ => f (z+t•(Pi.single 0 v : Z))) (c*(f1*(v/zb z)+f2*conj (v/zb z))) 0
lemma dab (z : Z) (v : ℂ) : HasDerivAt (fun t : ℝ => za (z+t•(Pi.single 0 v : Z))) v 0 ∧ HasDerivAt (fun t : ℝ => zb (z+t•(Pi.single 0 v : Z))) v 0 := by
  constructor <;> simpa [za,zb] using (hasDerivAt_id' (0:ℝ)).smul_const v
lemma jet (p q l z) (hb : zb z≠0) (h : ∀ m∈l, m.2.1≤p ∧ m.2.2≤q) :
    Jet (sv p q l) z (zb z^p*conj (zb z)^q) (e2 (zx z) (d0 l)) (e2 (zx z) (d1 p l)) (e2 (zx z) (d2 q l)) := by
  have k (i n : ℕ) (v) : HasDerivAt (fun t : ℝ => za (z+t•(Pi.single 0 v : Z))^i*zb (z+t•(Pi.single 0 v : Z))^n) (zb z^(i+n)*(i*zx z^(i-1)+n*zx z^i)*(v/zb z)) 0 := by
    refine (((dab z v).1.fun_pow i).fun_mul ((dab z v).2.fun_pow n)).congr_deriv ?_
    --> ⊢ ↑i * za (z + 0 • Pi.single 0 v) ^ (i - 1) * v * zb (z + 0 • Pi.single 0 v) ^ n + za (z + 0 • Pi.single 0 v) ^ i * (↑n * zb (z + 0 • Pi.single 0 v) ^ (n - 1) * v) = … * (v / zb z)
    simp only [zero_smul,add_zero,za_eq hb]; rw [←mul_div_assoc,eq_div_iff hb]
    --> ⊢ (↑i * (zx z * zb z) ^ (i - 1) * v * zb z ^ n + (zx z * zb z) ^ i * (↑n * zb z ^ (n - 1) * v)) * zb z = … * v
    cases i <;> cases n <;> simp <;> ring
  induction l with
  --> h : ∀ m ∈ [], m.2.1 ≤ p ∧ m.2.2 ≤ q
  --> ⊢ Jet (sv p q []) z … (e2 (zx z) (d0 [])) (e2 (zx z) (d1 p [])) (e2 (zx z) (d2 q []))
  | nil => simp [Jet,sv,d0,d1,d2,sm,e2,hasDerivAt_const]
  | cons m l ih =>
    --> m : Mon
    --> ih : (∀ m ∈ l, m.2.1 ≤ p ∧ m.2.2 ≤ q) → Jet (sv p q l) z (zb z ^ p * (starRingEnd ℂ) (zb z) ^ q) (e2 (zx z) (d0 l)) (e2 (zx z) (d1 p l)) (e2 (zx z) (d2 q l))
    --> h : ∀ m_1 ∈ m :: l, m_1.2.1 ≤ p ∧ m_1.2.2 ≤ q
    --> ⊢ Jet (sv p q (m :: l)) z … (e2 (zx z) (d0 (m :: l))) (e2 (zx z) (d1 p (m :: l))) (e2 (zx z) (d2 q (m :: l)))
    obtain ⟨c,i,j⟩ := m
    --> c : ℤ;  i j : ℕ;  h : ∀ m ∈ (c, i, j) :: l, m.2.1 ≤ p ∧ m.2.2 ≤ q
    --> ⊢ Jet (sv p q ((c, i, j) :: l)) z … (e2 (zx z) (d0 ((c, i, j) :: l))) (e2 (zx z) (d1 p ((c, i, j) :: l))) (e2 (zx z) (d2 q ((c, i, j) :: l)))
    rw [List.forall_mem_cons] at h
    --> h : ((c, i, j).2.1 ≤ p ∧ (c, i, j).2.2 ≤ q) ∧ ∀ x ∈ l, x.2.1 ≤ p ∧ x.2.2 ≤ q
    have J := ih h.2
    --> J : Jet (sv p q l) z (zb z ^ p * (starRingEnd ℂ) (zb z) ^ q) (e2 (zx z) (d0 l)) (e2 (zx z) (d1 p l)) (e2 (zx z) (d2 q l))
    obtain ⟨n,rfl⟩ := Nat.exists_eq_add_of_le h.1.1; obtain ⟨m,rfl⟩ := Nat.exists_eq_add_of_le h.1.2
    --> n m : ℕ
    --> ih : (∀ m_1 ∈ l, m_1.2.1 ≤ (c, i, j).2.1 + n ∧ m_1.2.2 ≤ (c, i, j).2.2 + m) → Jet (sv ((c, i, j).2.1 + n) ((c, i, j).2.2 + m) l) z (zb z ^ ((c, i, j).2.1 + n) * (starRingEnd ℂ) (zb z) ^ ((c, i, j).2.2 + m)) (e2 (zx z) (d0 l)) (e2 (zx z) (d1 ((c, i, j).2.1 + n) l)) (e2 (zx z) (d2 ((c, i, j).2.2 + m) l))
    --> h : ((c, i, j).2.1 ≤ (c, i, j).2.1 + n ∧ (c, i, j).2.2 ≤ (c, i, j).2.2 + m) ∧ ∀ x ∈ l, x.2.1 ≤ (c, i, j).2.1 + n ∧ x.2.2 ≤ (c, i, j).2.2 + m
    --> J : Jet (sv ((c, i, j).2.1 + n) ((c, i, j).2.2 + m) l) z (zb z ^ ((c, i, j).2.1 + n) * (starRingEnd ℂ) (zb z) ^ ((c, i, j).2.2 + m)) (e2 (zx z) (d0 l)) (e2 (zx z) (d1 ((c, i, j).2.1 + n) l)) (e2 (zx z) (d2 ((c, i, j).2.2 + m) l))
    --> ⊢ Jet (sv ((c, i, j).2.1 + n) ((c, i, j).2.2 + m) ((c, i, j) :: l)) z (zb z ^ ((c, i, j).2.1 + n) * (starRingEnd ℂ) (zb z) ^ ((c, i, j).2.2 + m)) (e2 (zx z) (d0 ((c, i, j) :: l))) (e2 (zx z) (d1 ((c, i, j).2.1 + n) ((c, i, j) :: l))) (e2 (zx z) (d2 ((c, i, j).2.2 + m) ((c, i, j) :: l)))
    refine ⟨?_,fun v => ((((k i _ v).fun_mul (dcj (k j _ v))).const_mul (c:ℂ)).fun_add (J.2 v)).congr_deriv ?_⟩
    --> ⊢ sv ((c, i, j).2.1 + n) ((c, i, j).2.2 + m) ((c, i, j) :: l) z = zb z ^ ((c, i, j).2.1 + n) * … * e2 (zx z) (d0 ((c, i, j) :: l))
    · change mv _ _ _ _ _+sv _ _ l z=_
      --> ⊢ mv ((c, i, j).2.1 + n) ((c, i, j).2.2 + m) (c, i, j) (za z) (zb z) + sv ((c, i, j).2.1 + n) ((c, i, j).2.2 + m) l z = …
      rw [J.1]; simp [mv,d0,sm,za_eq hb]; /-> ⊢ ↑c * ((zx z * zb z) ^ i * zb z ^ n * (((starRingEnd ℂ) (zx z) * (starRingEnd ℂ) (zb z)) ^ j * (starRingEnd ℂ) (zb z) ^ m)) + zb z ^ (i + n) * (starRingEnd ℂ) (zb z) ^ (j + m) * e2 (zx z) (sm (fun x => mo x.1 x.2.2 x.2.1) l) = zb z ^ (i + n) * (starRingEnd ℂ) (zb z) ^ (j + m) * (↑c * zx z ^ i * (starRingEnd ℂ) (zx z) ^ j + e2 (zx z) (sm (fun x => mo x.1 x.2.2 x.2.1) l)) -/ ring
    --> v : ℂ  ⊢ (long)
    · simp [d1,d2,sm,za_eq hb]; ring
def zs (z : Z) : ℝ := ‖za z‖^2+‖zb z‖^2
lemma zs0 (z) : 0≤zs z := by unfold zs; /-> ⊢ 0 ≤ ‖za z‖ ^ 2 + ‖zb z‖ ^ 2 -/ positivity
lemma sv_s (p q l) : ContDiff ℝ ∞ (sv p q l) := by
  induction l with
  --> ⊢ ContDiff ℝ ∞ (sv p q [])
  | nil => exact contDiff_const (c:=0)
  --> m : Mon;  h : ContDiff ℝ ∞ (sv p q l)  ⊢ ContDiff ℝ ∞ (sv p q (m :: l))
  | cons m l h => refine ContDiff.add (f:=fun z => mv p q m (za z) (zb z)) ?_ h; unfold mv za zb; /-> ⊢ ContDiff ℝ ∞ fun z => ↑m.1 * ((z 0 + om * z 1 + om ^ 2 * z 2) ^ m.2.1 * (z 0 + om ^ 2 * z 1 + om * z 2) ^ (p - m.2.1) * (starRingEnd ℂ) ((z 0 + om * z 1 + om ^ 2 * z 2) ^ m.2.2 * (z 0 + om ^ 2 * z 1 + om * z 2) ^ (q - m.2.2))) -/ fun_prop
lemma sv_b (p q l) (h : ∀ m∈l, m.2.1≤p ∧ m.2.2≤q) : ∃ C≥0, ∀ z, ‖sv p q l z‖≤C*√(zs z)^(p+q) := by
  induction l with
  --> h : ∀ m ∈ [], m.2.1 ≤ p ∧ m.2.2 ≤ q
  --> ⊢ ∃ C ≥ 0, ∀ (z : Fin 3 → ℂ), ‖sv p q [] z‖ ≤ C * √(zs z) ^ (p + q)
  | nil => exact ⟨0,by simp [sv]⟩
  | cons m l ih =>
    --> m : Mon
    --> ih : (∀ m ∈ l, m.2.1 ≤ p ∧ m.2.2 ≤ q) → ∃ C ≥ 0, ∀ (z : Fin 3 → ℂ), ‖sv p q l z‖ ≤ C * √(zs z) ^ (p + q)
    --> h : ∀ m_1 ∈ m :: l, m_1.2.1 ≤ p ∧ m_1.2.2 ≤ q
    --> ⊢ ∃ C ≥ 0, ∀ (z : Fin 3 → ℂ), ‖sv p q (m :: l) z‖ ≤ C * √(zs z) ^ (p + q)
    rw [List.forall_mem_cons] at h
    --> h : (m.2.1 ≤ p ∧ m.2.2 ≤ q) ∧ ∀ x ∈ l, x.2.1 ≤ p ∧ x.2.2 ≤ q
    obtain ⟨C,c0,hC⟩ := ih h.2
    --> C : ℝ;  c0 : C ≥ 0;  hC : ∀ (z : Fin 3 → ℂ), ‖sv p q l z‖ ≤ C * √(zs z) ^ (p + q)
    refine ⟨‖(m.1:ℂ)‖+C,by positivity,fun z => ?_⟩
    --> z : Fin 3 → ℂ  ⊢ ‖sv p q (m :: l) z‖ ≤ (‖↑m.1‖ + C) * √(zs z) ^ (p + q)
    rw [add_mul]; refine norm_add_le_of_le ?_ (hC z)
    --> ⊢ ‖(fun m => mv p q m (za z) (zb z)) m‖ ≤ ‖↑m.1‖ * √(zs z) ^ (p + q)
    have a : ‖za z‖≤√(zs z) := Real.le_sqrt_of_sq_le (by simp [zs])
    have b : ‖zb z‖≤√(zs z) := Real.le_sqrt_of_sq_le (by simp [zs])
    simp only [mv,norm_mul,norm_conj,norm_pow]; grw [a,b,a,b]
    --> ⊢ ‖↑m.1‖ * (√(zs z) ^ m.2.1 * √(zs z) ^ (p - m.2.1) * (√(zs z) ^ m.2.2 * √(zs z) ^ (q - m.2.2))) ≤ ‖↑m.1‖ * √(zs z) ^ (p + q)
    simp [←pow_add,h.1]
lemma om_n : ‖om‖=1 := norm_eq_one_of_pow_eq_one om3 (by simp)
lemma sw_ab (i j : Fin 3) : i=j ∨ ∃ k : ℕ, ∀ z : Z, za (z∘Equiv.swap i j)=om^k*zb z ∧ zb (z∘Equiv.swap i j)=(om^k)^2*za z := by
  have := om3
  --> this : om ^ 3 = 1
  rw [or_iff_not_imp_left]; intro h; use (i.val+j.val)%3; intro z
  --> h : ¬i = j;  z : Fin 3 → ℂ
  --> ⊢ za (z ∘ ⇑(Equiv.swap i j)) = om ^ ((↑i + ↑j) % 3) * zb z ∧ zb (z ∘ ⇑(Equiv.swap i j)) = (om ^ ((↑i + ↑j) % 3)) ^ 2 * za z
  fin_cases i <;> fin_cases j <;> simp at h <;> simp [za,zb,Equiv.swap_apply_def] <;> constructor <;> grobner
def sy (p q : ℕ) : List Mon → List Mon | [] => [] | m::l => m::(m.1,p-m.2.1,q-m.2.2)::sy p q l
lemma sv_y (p q l) (h : ∀ m∈l, m.2.1≤p ∧ m.2.2≤q ∧ (m.2.1+2*(p-m.2.1)+2*m.2.2+4*(q-m.2.2))%3=0) : ZS (sv p q (sy p q l)) := by
  intro i j z
  --> i j : Fin 3;  z : Fin 3 → ℂ  ⊢ sv p q (sy p q l) (z ∘ ⇑(Equiv.swap i j)) = sv p q (sy p q l) z
  obtain rfl|⟨k,e⟩ := sw_ab i j; /-> ⊢ sv p q (sy p q l) (z ∘ ⇑(Equiv.swap i i)) = sv p q (sy p q l) z -/ simp
  --> k : ℕ
  --> e : ∀ (z : Fin 3 → ℂ), za (z ∘ ⇑(Equiv.swap i j)) = om ^ k * zb z ∧ zb (z ∘ ⇑(Equiv.swap i j)) = (om ^ k) ^ 2 * za z
  simp only [sv,e]
  --> ⊢ (List.map (fun m => mv p q m (om ^ k * zb z) ((om ^ k) ^ 2 * za z)) (sy p q l)).sum = (List.map (fun m => mv p q m (za z) (zb z)) (sy p q l)).sum
  have t (m : Mon) (a b) (h : (m.2.1+2*(p-m.2.1)+2*m.2.2+4*(q-m.2.2))%3=0) : mv p q m (om^k*a) ((om^k)^2*b)=mv p q m a b := by
    calc _ = (om^(m.2.1+2*(p-m.2.1)+2*m.2.2+4*(q-m.2.2)))^k*mv p q m a b := by simp only [mv,map_mul,map_pow,omc]; /-> ⊢ ↑m.1 * ((om ^ k * a) ^ m.2.1 * ((om ^ k) ^ 2 * b) ^ (p - m.2.1) * (((om ^ 2) ^ k * (starRingEnd ℂ) a) ^ m.2.2 * (((om ^ 2) ^ k) ^ 2 * (starRingEnd ℂ) b) ^ (q - m.2.2))) = … * (↑m.1 * (a ^ m.2.1 * b ^ (p - m.2.1) * ((starRingEnd ℂ) a ^ m.2.2 * (starRingEnd ℂ) b ^ (q - m.2.2)))) -/ ring
      _ = _ := by rw [pow_eq_pow_mod _ om3,h]; /-> ⊢ (om ^ 0) ^ k * mv p q m a b = mv p q m a b -/ simp
  induction l with
  --> h : ∀ m ∈ [], m.2.1 ≤ p ∧ m.2.2 ≤ q ∧ (m.2.1 + 2 * (p - m.2.1) + 2 * m.2.2 + 4 * (q - m.2.2)) % 3 = 0
  --> ⊢ (List.map … (sy p q [])).sum = (List.map (fun m => mv p q m (za z) (zb z)) (sy p q [])).sum
  | nil => rfl
  | cons m l ih =>
    --> m : Mon
    --> ih : (∀ m ∈ l, m.2.1 ≤ p ∧ m.2.2 ≤ q ∧ (m.2.1 + 2 * (p - m.2.1) + 2 * m.2.2 + 4 * (q - m.2.2)) % 3 = 0) → (List.map (fun m => mv p q m (om ^ k * zb z) ((om ^ k) ^ 2 * za z)) (sy p q l)).sum = (List.map (fun m => mv p q m (za z) (zb z)) (sy p q l)).sum
    --> h : ∀ m_1 ∈ m :: l, m_1.2.1 ≤ p ∧ m_1.2.2 ≤ q ∧ (m_1.2.1 + 2 * (p - m_1.2.1) + 2 * m_1.2.2 + 4 * (q - m_1.2.2)) % 3 = 0
    --> ⊢ (List.map … (sy p q (m :: l))).sum = (List.map (fun m => mv p q m (za z) (zb z)) (sy p q (m :: l))).sum
    rw [List.forall_mem_cons] at h
    --> h : (m.2.1 ≤ p ∧ m.2.2 ≤ q ∧ (m.2.1 + 2 * (p - m.2.1) + 2 * m.2.2 + 4 * (q - m.2.2)) % 3 = 0) ∧ ∀ x ∈ l, x.2.1 ≤ p ∧ x.2.2 ≤ q ∧ (x.2.1 + 2 * (p - x.2.1) + 2 * x.2.2 + 4 * (q - x.2.2)) % 3 = 0
    obtain ⟨⟨a,b,c⟩,h⟩ := h
    --> h : ∀ x ∈ l, x.2.1 ≤ p ∧ x.2.2 ≤ q ∧ (x.2.1 + 2 * (p - x.2.1) + 2 * x.2.2 + 4 * (q - x.2.2)) % 3 = 0
    --> a : m.2.1 ≤ p;  b : m.2.2 ≤ q;  c : (m.2.1 + 2 * (p - m.2.1) + 2 * m.2.2 + 4 * (q - m.2.2)) % 3 = 0
    simp only [sy,List.map,List.sum_cons,ih h]
    --> ⊢ … + (mv p q (m.1, p - m.2.1, q - m.2.2) (om ^ k * zb z) ((om ^ k) ^ 2 * za z) + (List.map (fun m => mv p q m (za z) (zb z)) (sy p q l)).sum) = mv p q m (za z) (zb z) + (mv p q (m.1, p - m.2.1, q - m.2.2) (za z) (zb z) + (List.map (fun m => mv p q m (za z) (zb z)) (sy p q l)).sum)
    rw [t _ _ _ c,t _ _ _ (by dsimp only; /-> ⊢ (p - m.2.1 + 2 * (p - (p - m.2.1)) + 2 * (q - m.2.2) + 4 * (q - (q - m.2.2))) % 3 = 0 -/ omega)]
    --> ⊢ mv p q m (zb z) (za z) + (mv p q (m.1, p - m.2.1, q - m.2.2) (zb z) (za z) + …) = …
    simp only [mv,Nat.sub_sub_self a,Nat.sub_sub_self b,map_mul]; ring
def dl (t : Bool) : List Mon := bif t then [(1,3,0),(-1,0,0)] else [(1,0,0)]
def dg (t : Bool) : ℕ := bif t then 3 else 0
lemma dl_eq (t z) : sv (dg t) 0 (dl t) z=bif t then za z^3-zb z^3 else 1 := by cases t <;> simp [sv,dg,dl,mv]; /-> ⊢ za z ^ 3 + -zb z ^ 3 = za z ^ 3 - zb z ^ 3 -/ ring
def uu (D P : Z → ℂ) (e : ℕ) (z : Z) : ℂ := D z^2*P z*((√(‖D z‖^2*zs z^e))⁻¹ : ℝ)
lemma zs_pos {z} (h : zb z≠0) : 0<zs z := by unfold zs; /-> ⊢ 0 < ‖za z‖ ^ 2 + ‖zb z‖ ^ 2 -/ positivity
lemma uu_atm {D P e} (hD : ContDiff ℝ ∞ D) (hP : ContDiff ℝ ∞ P) (g : ∀ z, good z → D z≠0) (yD : ZS fun z => D z^2) (yP : ZS P)
    (C : ℝ) (b : ∀ z, ‖D z‖*‖P z‖≤C*√(zs z)^(e+1)) : Atm (uu D P e) := by
  have sz : ContDiff ℝ ∞ zs := by unfold zs; simp only [nsq,za,zb]; /-> ⊢ ContDiff ℝ ∞ fun z => (z 0 + om * z 1 + om ^ 2 * z 2).re ^ 2 + (z 0 + om * z 1 + om ^ 2 * z 2).im ^ 2 + ((z 0 + om ^ 2 * z 1 + om * z 2).re ^ 2 + (z 0 + om ^ 2 * z 1 + om * z 2).im ^ 2) -/ fun_prop
  have := sz.continuous; have := hD.continuous; have := hP.continuous
  --> this✝¹ : Continuous zs;  this✝ : Continuous D;  this : Continuous P
  have n (z) : ‖uu D P e z‖^2=(‖D z‖*‖P z‖)^2/zs z^e := by
    have := zs0 z
    --> this : 0 ≤ zs z
    rw [uu,norm_mul,mul_pow,norm_real,Real.norm_eq_abs,sq_abs,inv_pow,Real.sq_sqrt (by positivity)]
    --> ⊢ ‖D z ^ 2 * P z‖ ^ 2 * (‖D z‖ ^ 2 * zs z ^ e)⁻¹ = (‖D z‖ * ‖P z‖) ^ 2 / zs z ^ e
    by_cases h : D z=0; simp [h]; simp; /-> h : ¬D z = 0  ⊢ (‖D z‖ ^ 2 * ‖P z‖) ^ 2 * ((zs z ^ e)⁻¹ * (‖D z‖ ^ 2)⁻¹) = (‖D z‖ * ‖P z‖) ^ 2 / zs z ^ e -/ field_simp
  have l (z) : ‖uu D P e z‖^2≤C^2*zs z := by
    have := zs0 z
    --> this : 0 ≤ zs z
    rw [n]; apply div_le_of_le_mul₀ (by positivity) (by positivity); grw [b]
    --> ⊢ (C * √(zs z) ^ (e + 1)) ^ 2 ≤ C ^ 2 * zs z * zs z ^ e
    rw [mul_pow,pow_right_comm,Real.sq_sqrt this]; apply le_of_eq; /-> ⊢ C ^ 2 * zs z ^ (e + 1) = C ^ 2 * zs z * zs z ^ e -/ ring
  refine ⟨continuous_iff_continuousAt.2 fun z => ?_,fun z h => ?_,fun i j z => ?_⟩
  --> z : Fin 3 → ℂ  ⊢ ContinuousAt (fun z => ‖uu D P e z‖ ^ 2) z
  · by_cases h : zs z=0
    --> h : zs z = 0
    · have : ‖uu D P e z‖^2=0 := by simpa [h] using l z
      rw [ContinuousAt,this]; /-> ⊢ Tendsto (fun z => ‖uu D P e z‖ ^ 2) (𝓝 z) (𝓝 0) -/ exact squeeze_zero (fun _ => sq_nonneg _) l (Continuous.tendsto' (by fun_prop) _ _ (by simp [h]))
    --> h : ¬zs z = 0
    · simp only [n]; /-> ⊢ ContinuousAt (fun z => (‖D z‖ * ‖P z‖) ^ 2 / zs z ^ e) z -/ fun_prop (disch:=positivity)
  --> z : Fin 3 → ℂ;  h : uu D P e z ≠ 0 ∨ good z  ⊢ ContDiffAt ℝ ∞ (uu D P e) z
  · have p : 0<‖D z‖^2*zs z^e := by
      rcases h with h|h
      --> h : uu D P e z ≠ 0
      · contrapose! h; rw [uu,Real.sqrt_eq_zero_of_nonpos h]; /-> h : ‖D z‖ ^ 2 * zs z ^ e ≤ 0  ⊢ D z ^ 2 * P z * ↑0⁻¹ = 0 -/ simp
      --> h : good z
      · have := g z h; have := zs_pos (right_ne_zero_of_mul h); /-> this✝ : D z ≠ 0;  this : 0 < zs z -/ positivity
    exact ((hD.pow 2).mul hP).contDiffAt.mul (cd_of.contDiffAt.comp z ((((hD.norm_sq ℝ).mul (sz.pow e)).contDiffAt.sqrt p.ne').inv (Real.sqrt_pos.2 p).ne'))
  --> i j : Fin 3;  z : Fin 3 → ℂ  ⊢ uu D P e (z ∘ ⇑(Equiv.swap i j)) = uu D P e z
  · have : zs (z∘Equiv.swap i j)=zs z := by
      obtain rfl|⟨k,e⟩ := sw_ab i j; simp; /-> b : ∀ (z : Fin 3 → ℂ), ‖D z‖ * ‖P z‖ ≤ C * √(zs z) ^ (e✝ + 1);  n : ∀ (z : Fin 3 → ℂ), ‖uu D P e✝ z‖ ^ 2 = (‖D z‖ * ‖P z‖) ^ 2 / zs z ^ e✝;  l : ∀ (z : Fin 3 → ℂ), ‖uu D P e✝ z‖ ^ 2 ≤ C ^ 2 * zs z;  k : ℕ;  e : ∀ (z : Fin 3 → ℂ), za (z ∘ ⇑(Equiv.swap i j)) = om ^ k * zb z ∧ zb (z ∘ ⇑(Equiv.swap i j)) = (om ^ k) ^ 2 * za z -/ simp [zs,e,om_n,add_comm]
    simp only [uu,this,←norm_pow,yP i j z,show D _^2=D z^2 from yD i j z]
lemma dlog {N : ℝ → ℝ} {l : ℂ} (p : 0<N 0) (h : HasDerivAt (fun t => (N t:ℂ)) (N 0*l) 0) :
    HasDerivAt (fun t => (((√(N t))⁻¹ : ℝ) : ℂ)) (-l/2*((√(N 0))⁻¹ : ℝ)) 0 := by
  have d : HasDerivAt N _ 0 := dre h
  --> d : HasDerivAt N (↑(N 0) * l).re 0
  refine ((d.sqrt p.ne').fun_inv (by positivity)).ofReal_comp.congr_deriv ?_
  --> ⊢ ↑(-((↑(N 0) * l).re / (2 * √(N 0))) / √(N 0) ^ 2) = -l / 2 * ↑(√(N 0))⁻¹
  rw [Real.sq_sqrt p.le]; push_cast; rw [←h.unique d.ofReal_comp]
  --> ⊢ -(↑(N 0) * l / (2 * ↑√(N 0))) / ↑(N 0) = -l / 2 * (↑√(N 0))⁻¹
  have := ofReal_ne_zero.2 p.ne'; /-> this : ↑(N 0) ≠ 0 -/ field_simp
lemma uu_jet {D P z} {d p q e : ℕ} {D0 D1 P0 U V G H : ℂ} (hb : zb z≠0) (hD : D z≠0) (he : d+(p+q)=e+1)
    (jD : Jet D z (zb z^d) D0 D1 0) (jP : Jet P z (zb z^p*conj (zb z)^q) P0 U V)
    (hG : G=3*ss (zx z)*D1*P0+D0*(2*ss (zx z)*U-e*(1+conj (zx z))*P0))
    (hH : H=-ss (zx z)*conj D1*P0+conj D0*(2*ss (zx z)*V-e*(1+zx z)*P0)) :
    ∃ g h : ℂ, (∀ v, HasDerivAt (fun t : ℝ => uu D P e (z+t•(Pi.single 0 v : Z))) (g*v+h*conj v) 0) ∧
    conj (zb z)*(conj D0*(conj P0*G-P0*conj H))/(2*ss (zx z)^(e+1))=conj (uu D P e z)*g-uu D P e z*conj h ∧
    (G*conj G+H*conj H)/(4*ss (zx z)^(e+2))=g*conj g+h*conj h := by
  have pN : 0<‖D z‖^2*zs z^e := by have := zs_pos hb; /-> this : 0 < zs z -/ positivity
  have n0 : D0≠0 := right_ne_zero_of_mul (jD.1 ▸ hD)
  have n1 : conj D0≠0 := by simpa
  have n2 : conj (zb z)≠0 := by simpa
  have n3 := ss0 (zx z)
  --> n3 : ss (zx z) ≠ 0
  have cs : conj (ss (zx z))=ss (zx z) := by rw [ss_eq,conj_ofReal]
  have z1 (z) : (zs z:ℂ)=za z*conj (za z)+zb z*conj (zb z) := by simp [zs,mul_conj']
  have z2 : (zs z:ℂ)=zb z*conj (zb z)*ss (zx z) := by rw [z1,za_eq hb,ss,map_mul]; /-> ⊢ zx z * zb z * ((starRingEnd ℂ) (zx z) * (starRingEnd ℂ) (zb z)) + zb z * (starRingEnd ℂ) (zb z) = zb z * (starRingEnd ℂ) (zb z) * (1 + zx z * (starRingEnd ℂ) (zx z)) -/ ring
  have dw (v) := dlog (N:=fun t => ‖D (z+t•(Pi.single 0 v : Z))‖^2*zs (z+t•(Pi.single 0 v : Z))^e)
    (l:=(D1/D0+e*(1+conj (zx z))/ss (zx z))*(v/zb z)+(conj D1/conj D0+e*(1+zx z)/ss (zx z))*conj (v/zb z)) (by simpa only [zero_smul,add_zero]) (by
      --> v : ℂ
      --> ⊢ HasDerivAt (fun t => ↑(‖D (z + t • Pi.single 0 v)‖ ^ 2 * zs (z + t • Pi.single 0 v) ^ e)) (↑(‖D (z + 0 • Pi.single 0 v)‖ ^ 2 * zs (z + 0 • Pi.single 0 v) ^ e) * ((D1 / D0 + ↑e * (1 + (starRingEnd ℂ) (zx z)) / ss (zx z)) * (v / zb z) + ((starRingEnd ℂ) D1 / (starRingEnd ℂ) D0 + ↑e * (1 + zx z) / ss (zx z)) * (starRingEnd ℂ) (v / zb z))) 0
      obtain ⟨a,b⟩ := dab z v
      --> a : HasDerivAt (fun t => za (z + t • Pi.single 0 v)) v 0
      --> b : HasDerivAt (fun t => zb (z + t • Pi.single 0 v)) v 0
      have s := (a.fun_mul (dcj a)).fun_add (b.fun_mul (dcj b))
      --> s : HasDerivAt (fun i => za (z + i • Pi.single 0 v) * (starRingEnd ℂ) (za (z + i • Pi.single 0 v)) + zb (z + i • Pi.single 0 v) * (starRingEnd ℂ) (zb (z + i • Pi.single 0 v))) (v * (starRingEnd ℂ) (za (z + 0 • Pi.single 0 v)) + za (z + 0 • Pi.single 0 v) * (starRingEnd ℂ) v + (v * (starRingEnd ℂ) (zb (z + 0 • Pi.single 0 v)) + zb (z + 0 • Pi.single 0 v) * (starRingEnd ℂ) v)) 0
      simp only [←z1] at s
      --> s : HasDerivAt (fun i => ↑(zs (z + i • Pi.single 0 v))) … 0
      push_cast; simp only [←mul_conj']
      --> ⊢ HasDerivAt (fun t => D (z + t • Pi.single 0 v) * (starRingEnd ℂ) (D (z + t • Pi.single 0 v)) * ↑(zs (z + t • Pi.single 0 v)) ^ e) (D (z + 0 • Pi.single 0 v) * (starRingEnd ℂ) (D (z + 0 • Pi.single 0 v)) * ↑(zs (z + 0 • Pi.single 0 v)) ^ e * …) 0
      refine (((jD.2 v).fun_mul (dcj (jD.2 v))).fun_mul (s.fun_pow e)).congr_deriv ?_
      have : (e:ℂ)*(zs z:ℂ)^(e-1)=e*(zs z:ℂ)^e/zs z := by
        rw [eq_div_iff (ofReal_ne_zero.2 (zs_pos hb).ne')]; cases e <;> simp; /-> he : d + (p + q) = n✝ + 1 + 1;  hG : G = 3 * ss (zx z) * D1 * P0 + D0 * (2 * ss (zx z) * U - ↑(n✝ + 1) * (1 + (starRingEnd ℂ) (zx z)) * P0);  hH : H = … + (starRingEnd ℂ) D0 * (2 * ss (zx z) * V - ↑(n✝ + 1) * (1 + zx z) * P0);  pN : 0 < ‖D z‖ ^ 2 * zs z ^ (n✝ + 1)  ⊢ (↑n✝ + 1) * ↑(zs z) ^ n✝ * ↑(zs z) = (↑n✝ + 1) * ↑(zs z) ^ (n✝ + 1) -/ ring
      simp only [zero_smul,add_zero,this,zero_mul]
      --> ⊢ (zb z ^ d * (D1 * (v / zb z)) * (starRingEnd ℂ) (D z) + D z * (starRingEnd ℂ) (zb z ^ d * (D1 * (v / zb z)))) * ↑(zs z) ^ e + D z * (starRingEnd ℂ) (D z) * (↑e * ↑(zs z) ^ e / ↑(zs z) * (v * (starRingEnd ℂ) (za z) + za z * (starRingEnd ℂ) v + (v * (starRingEnd ℂ) (zb z) + zb z * (starRingEnd ℂ) v))) = D z * (starRingEnd ℂ) (D z) * ↑(zs z) ^ e * …
      generalize (zs z:ℂ)^e=S
      --> S : ℂ
      --> ⊢ … * S + D z * (starRingEnd ℂ) (D z) * (↑e * S / ↑(zs z) * …) = D z * (starRingEnd ℂ) (D z) * S * …
      simp only [z2,jD.1,za_eq hb,map_mul,map_div₀]; field_simp; ring)
  --> dw : ∀ (v : ℂ), HasDerivAt (fun t => ↑(√(‖D (z + t • Pi.single 0 v)‖ ^ 2 * zs (z + t • Pi.single 0 v) ^ e))⁻¹) (-((D1 / D0 + ↑e * (1 + (starRingEnd ℂ) (zx z)) / ss (zx z)) * (v / zb z) + ((starRingEnd ℂ) D1 / (starRingEnd ℂ) D0 + ↑e * (1 + zx z) / ss (zx z)) * (starRingEnd ℂ) (v / zb z)) / 2 * ↑(√(‖D (z + 0 • Pi.single 0 v)‖ ^ 2 * zs (z + 0 • Pi.single 0 v) ^ e))⁻¹) 0
  simp only [zero_smul,add_zero] at dw
  --> dw : ∀ (v : ℂ), HasDerivAt … (… * ↑(√(‖D z‖ ^ 2 * zs z ^ e))⁻¹) 0
  generalize hw : (√(‖D z‖^2*zs z^e))⁻¹=w at dw
  --> w : ℝ;  hw : (√(‖D z‖ ^ 2 * zs z ^ e))⁻¹ = w;  dw : ∀ (v : ℂ), HasDerivAt … (… * ↑w) 0
  have w2 : (w:ℂ)^2*(D z*conj (D z)*(zs z:ℂ)^e)=1 := by
    rw [mul_conj']; norm_cast; /-> ⊢ w ^ 2 * (‖D z‖ ^ 2 * zs z ^ e) = 1 -/ rw [←hw,inv_pow,Real.sq_sqrt pN.le,inv_mul_cancel₀ pN.ne']
  obtain ⟨k,hk⟩ : ∃ k, k=w*(zb z^d)^2*(zb z^p*conj (zb z)^q)*D0 := ⟨_,rfl⟩
  have k2 : ss (zx z)^e*(k*conj k)=zb z*conj (zb z) := by
    have := congrArg ((zb z*conj (zb z))^·) he
    --> this : (zb z * (starRingEnd ℂ) (zb z)) ^ (d + (p + q)) = (zb z * (starRingEnd ℂ) (zb z)) ^ (e + 1)
    simp only [hk,jD.1,z2,map_mul,map_pow,conj_ofReal,conj_conj] at w2 this ⊢
    --> w2 : ↑w ^ 2 * (zb z ^ d * D0 * ((starRingEnd ℂ) (zb z) ^ d * (starRingEnd ℂ) D0) * (zb z * (starRingEnd ℂ) (zb z) * ss (zx z)) ^ e) = 1
    --> ⊢ ss (zx z) ^ e * (↑w * (zb z ^ d) ^ 2 * (zb z ^ p * (starRingEnd ℂ) (zb z) ^ q) * D0 * (↑w * ((starRingEnd ℂ) (zb z) ^ d) ^ 2 * ((starRingEnd ℂ) (zb z) ^ p * zb z ^ q) * (starRingEnd ℂ) D0)) = zb z * (starRingEnd ℂ) (zb z)
    linear_combination zb z*conj (zb z)*w2+ss (zx z)^e*w^2*zb z^d*conj (zb z)^d*D0*conj D0*this
  have u : uu D P e z=k*D0*P0 := by rw [uu,hw,jD.1,jP.1,hk]; /-> ⊢ (zb z ^ d * D0) ^ 2 * (zb z ^ p * (starRingEnd ℂ) (zb z) ^ q * P0) * ↑w = ↑w * (zb z ^ d) ^ 2 * (zb z ^ p * (starRingEnd ℂ) (zb z) ^ q) * D0 * D0 * P0 -/ ring
  refine ⟨k*G/(2*ss (zx z)*zb z),k*D0*H/(2*ss (zx z)*conj (zb z)*conj D0),fun v => ((((jD.2 v).fun_pow 2).fun_mul (jP.2 v)).fun_mul (dw v)).congr_deriv ?_,?_,?_⟩
  --> v : ℂ  ⊢ (long)
  · simp only [zero_smul,add_zero,hw]; simp only [jD.1,jP.1,hk,hG,hH,map_div₀,Nat.reduceSub]; field_simp; push_cast; ring
  --> ⊢ … = (starRingEnd ℂ) (uu D P e z) * (k * G / (2 * ss (zx z) * zb z)) - uu D P e z * (starRingEnd ℂ) (k * D0 * H / (2 * ss (zx z) * (starRingEnd ℂ) (zb z) * (starRingEnd ℂ) D0))
  · simp only [u,map_mul,map_div₀,cs,conj_conj,map_ofNat,pow_add]; field_simp; /-> ⊢ (starRingEnd ℂ) (zb z) * … * zb z = ((starRingEnd ℂ) P0 * G - P0 * (starRingEnd ℂ) H) * ss (zx z) ^ e * (starRingEnd ℂ) k * k -/ grobner
  --> ⊢ … = k * G / (2 * ss (zx z) * zb z) * (starRingEnd ℂ) (k * G / (2 * ss (zx z) * zb z)) + k * D0 * H / (2 * ss (zx z) * (starRingEnd ℂ) (zb z) * (starRingEnd ℂ) D0) * (starRingEnd ℂ) (k * D0 * H / (2 * ss (zx z) * (starRingEnd ℂ) (zb z) * (starRingEnd ℂ) D0))
  · simp only [map_mul,map_div₀,cs,conj_conj,map_ofNat,pow_add]; field_simp; /-> ⊢ … * 2 ^ 2 * zb z * (starRingEnd ℂ) (zb z) = (G * (starRingEnd ℂ) G + H * (starRingEnd ℂ) H) * 4 * ss (zx z) ^ e * k * (starRingEnd ℂ) k -/ grobner
structure Tm where
  w : ℕ
  t : Bool
  p : ℕ
  q : ℕ
  l : List Mon
def Tm.e (T : Tm) := dg T.t+(T.p+T.q)-1
def Tm.L (T : Tm) := sy T.p T.q T.l
def Tm.G (T : Tm) : P2 := a2 (m2 (s2 3 (d1 (dg T.t) (dl T.t))) (ms (d0 T.L) 1)) (m2 (d0 (dl T.t)) (a2 (ms (s2 2 (d1 T.p T.L)) 1) (m2 [[-T.e,-T.e]] (d0 T.L))))
def Tm.H (T : Tm) : P2 := a2 (m2 (s2 (-1) (tp (d1 (dg T.t) (dl T.t)))) (ms (d0 T.L) 1)) (m2 (tp (d0 (dl T.t))) (a2 (ms (s2 2 (d2 T.q T.L)) 1) (m2 [[-T.e],[-T.e]] (d0 T.L))))
def Tm.F (n : ℕ) (T : Tm) : P2 := ms (m2 (s2 T.w (tp (d0 (dl T.t)))) (a2 (m2 (tp (d0 T.L)) T.G) (m2 (s2 (-1) (d0 T.L)) (tp T.H)))) (n-T.e)
def sq2 (a : P2) := m2 a (tp a)
def Tm.C (n : ℕ) (T : Tm) : P2 := ms (s2 T.w (a2 (sq2 T.G) (sq2 T.H))) (n-T.e)
abbrev Tm.ok (n : ℕ) (T : Tm) := dg T.t+(T.p+T.q)=T.e+1 ∧ T.e≤n ∧ (∀ m∈T.L, m.2.1≤T.p ∧ m.2.2≤T.q) ∧
  ∀ m∈T.l, m.2.1≤T.p ∧ m.2.2≤T.q ∧ (m.2.1+2*(T.p-m.2.1)+2*m.2.2+4*(T.q-m.2.2))%3=0
def Ok (n : ℕ) (F C : P2) := Raw (fun z => conj (zb z)*e2 (zx z) F/(2*ss (zx z)^(n+1))) (fun z => (e2 (zx z) C/(4*ss (zx z)^(n+2))).re)
lemma Tm.sound {n} (T : Tm) (h : T.ok n) : Ok n (T.F n) (T.C n) := by
  obtain ⟨h1,h2,h3,h4⟩ := h
  --> h1 : dg T.t + (T.p + T.q) = T.e + 1;  h2 : T.e ≤ n;  h3 : ∀ m ∈ T.L, m.2.1 ≤ T.p ∧ m.2.2 ≤ T.q
  --> h4 : ∀ m ∈ T.l, m.2.1 ≤ T.p ∧ m.2.2 ≤ T.q ∧ (m.2.1 + 2 * (T.p - m.2.1) + 2 * m.2.2 + 4 * (T.q - m.2.2)) % 3 = 0
  have hd : ∀ t, ∀ m∈dl t, m.2.1≤dg t ∧ m.2.2≤0 := by decide
  have g (z) (h : good z) : sv (dg T.t) 0 (dl T.t) z≠0 := by rw [dl_eq]; cases T.t; simp; /-> ⊢ (bif true then za z ^ 3 - zb z ^ 3 else 1) ≠ 0 -/ exact left_ne_zero_of_mul h
  obtain ⟨A,a0,hA⟩ := sv_b _ _ _ (hd T.t); obtain ⟨B,b0,hB⟩ := sv_b _ _ _ h3
  --> A : ℝ;  a0 : A ≥ 0;  hA : ∀ (z : Fin 3 → ℂ), ‖sv (dg T.t) 0 (dl T.t) z‖ ≤ A * √(zs z) ^ (dg T.t + 0)
  --> B : ℝ;  b0 : B ≥ 0;  hB : ∀ (z : Fin 3 → ℂ), ‖sv T.p T.q T.L z‖ ≤ B * √(zs z) ^ (T.p + T.q)
  have a := uu_atm (e:=T.e) (sv_s _ _ _) (sv_s T.p T.q T.L) g (fun i j z => by
    --> i j : Fin 3;  z : Fin 3 → ℂ
    --> ⊢ (fun z => sv (dg T.t) 0 (dl T.t) z ^ 2) (z ∘ ⇑(Equiv.swap i j)) = (fun z => sv (dg T.t) 0 (dl T.t) z ^ 2) z
    obtain rfl|⟨k,e⟩ := sw_ab i j; /-> ⊢ (fun z => sv (dg T.t) 0 (dl T.t) z ^ 2) (z ∘ ⇑(Equiv.swap i i)) = (fun z => sv (dg T.t) 0 (dl T.t) z ^ 2) z -/ simp
    --> k : ℕ
    --> e : ∀ (z : Fin 3 → ℂ), za (z ∘ ⇑(Equiv.swap i j)) = om ^ k * zb z ∧ zb (z ∘ ⇑(Equiv.swap i j)) = (om ^ k) ^ 2 * za z
    have : (om^k)^3=1 := by rw [pow_right_comm,om3,one_pow]
    simp only [dl_eq,e]; generalize om^k=o at this; cases T.t <;> simp only [cond]; grobner) (sv_y _ _ _ h4) (A*B) (fun z => by
      --> z : Fin 3 → ℂ  ⊢ ‖sv (dg T.t) 0 (dl T.t) z‖ * ‖sv T.p T.q T.L z‖ ≤ A * B * √(zs z) ^ (T.e + 1)
      grw [hA,hB,←h1]; apply le_of_eq; /-> ⊢ A * √(zs z) ^ (dg T.t + 0) * (B * √(zs z) ^ (T.p + T.q)) = A * B * √(zs z) ^ (dg T.t + (T.p + T.q)) -/ ring)
  --> a : Atm (uu (sv (dg T.t) 0 (dl T.t)) (sv T.p T.q T.L) T.e)
  have r := Raw.one a (F:=fun z => conj (zb z)*(conj (e2 (zx z) (d0 (dl T.t)))*(conj (e2 (zx z) (d0 T.L))*e2 (zx z) T.G-e2 (zx z) (d0 T.L)*conj (e2 (zx z) T.H)))/(2*ss (zx z)^(T.e+1)))
    (C:=fun z => ((e2 (zx z) T.G*conj (e2 (zx z) T.G)+e2 (zx z) T.H*conj (e2 (zx z) T.H))/(4*ss (zx z)^(T.e+2))).re) fun z hz => by
    --> z : Fin 3 → ℂ;  hz : good z  ⊢ (long)
    have hb := right_ne_zero_of_mul hz
    --> hb : zb z ≠ 0  ⊢ (long)
    have j := jet _ _ _ z hb (hd T.t)
    --> j : Jet (sv (dg T.t) 0 (dl T.t)) z (zb z ^ dg T.t * (starRingEnd ℂ) (zb z) ^ 0) (e2 (zx z) (d0 (dl T.t))) (e2 (zx z) (d1 (dg T.t) (dl T.t))) (e2 (zx z) (d2 0 (dl T.t)))
    --> ⊢ (long)
    rw [show e2 (zx z) (d2 0 (dl T.t))=0 by cases T.t <;> simp [dl,d2,sm,e2],pow_zero,mul_one] at j
    --> j : Jet (sv (dg T.t) 0 (dl T.t)) z (zb z ^ dg T.t) (e2 (zx z) (d0 (dl T.t))) (e2 (zx z) (d1 (dg T.t) (dl T.t))) 0
    --> ⊢ (long)
    obtain ⟨g,h,a,b,c⟩ := uu_jet (G:=e2 (zx z) T.G) (H:=e2 (zx z) T.H) hb (g z hz) h1 j (jet _ _ _ z hb h3) (by simp [Tm.G,e2,e1]; ring) (by simp [Tm.H,e2,e1]; ring)
    --> g h : ℂ
    --> a : ∀ (v : ℂ), HasDerivAt (fun t => uu (sv (dg T.t) 0 (dl T.t)) (sv T.p T.q T.L) T.e (z + t • Pi.single 0 v)) (g * v + h * (starRingEnd ℂ) v) 0
    --> b : (starRingEnd ℂ) (zb z) * ((starRingEnd ℂ) (e2 (zx z) (d0 (dl T.t))) * ((starRingEnd ℂ) (e2 (zx z) (d0 T.L)) * e2 (zx z) T.G - e2 (zx z) (d0 T.L) * (starRingEnd ℂ) (e2 (zx z) T.H))) / (2 * ss (zx z) ^ (T.e + 1)) = (starRingEnd ℂ) (uu (sv (dg T.t) 0 (dl T.t)) (sv T.p T.q T.L) T.e z) * g - uu (sv (dg T.t) 0 (dl T.t)) (sv T.p T.q T.L) T.e z * (starRingEnd ℂ) h
    --> c : (e2 (zx z) T.G * (starRingEnd ℂ) (e2 (zx z) T.G) + e2 (zx z) T.H * (starRingEnd ℂ) (e2 (zx z) T.H)) / (4 * ss (zx z) ^ (T.e + 2)) = g * (starRingEnd ℂ) g + h * (starRingEnd ℂ) h
    --> ⊢ (long)
    refine ⟨g,h,a,b,?_⟩
    --> ⊢ ((e2 (zx z) T.G * (starRingEnd ℂ) (e2 (zx z) T.G) + e2 (zx z) T.H * (starRingEnd ℂ) (e2 (zx z) T.H)) / (4 * ss (zx z) ^ (T.e + 2))).re = ‖g‖ ^ 2 + ‖h‖ ^ 2
    rw [c]; simp only [mul_conj']; /-> ⊢ (↑‖g‖ ^ 2 + ↑‖h‖ ^ 2).re = ‖g‖ ^ 2 + ‖h‖ ^ 2 -/ norm_cast
  --> r : Raw (fun z => (starRingEnd ℂ) (zb z) * ((starRingEnd ℂ) (e2 (zx z) (d0 (dl T.t))) * ((starRingEnd ℂ) (e2 (zx z) (d0 T.L)) * e2 (zx z) T.G - e2 (zx z) (d0 T.L) * (starRingEnd ℂ) (e2 (zx z) T.H))) / (2 * ss (zx z) ^ (T.e + 1))) fun z => ((e2 (zx z) T.G * (starRingEnd ℂ) (e2 (zx z) T.G) + e2 (zx z) T.H * (starRingEnd ℂ) (e2 (zx z) T.H)) / (4 * ss (zx z) ^ (T.e + 2))).re
  obtain ⟨k,rfl⟩ := Nat.exists_eq_add_of_le h2
  --> k : ℕ;  h2 : T.e ≤ T.e + k  ⊢ Ok (T.e + k) (F (T.e + k) T) (C (T.e + k) T)
  refine (r.mul T.w.cast_nonneg).cg fun z _ => ?_
  --> z : Fin 3 → ℂ;  x✝ : good z  ⊢ (long)
  have := ss0 (zx z)
  --> this : ss (zx z) ≠ 0  ⊢ (long)
  constructor
  --> ⊢ (starRingEnd ℂ) (zb z) * e2 (zx z) (F (T.e + k) T) / (2 * ss (zx z) ^ (T.e + k + 1)) = ↑↑T.w * ((starRingEnd ℂ) (zb z) * ((starRingEnd ℂ) (e2 (zx z) (d0 (dl T.t))) * ((starRingEnd ℂ) (e2 (zx z) (d0 T.L)) * e2 (zx z) T.G - e2 (zx z) (d0 T.L) * (starRingEnd ℂ) (e2 (zx z) T.H))) / (2 * ss (zx z) ^ (T.e + 1)))
  · simp [Tm.F]; field_simp; /-> ⊢ (starRingEnd ℂ) (zb z) * ss (zx z) ^ k * ↑T.w * … * (… + -(e2 (zx z) (d0 T.L) * (starRingEnd ℂ) (e2 (zx z) T.H))) * ss (zx z) ^ (T.e + 1) = (starRingEnd ℂ) (zb z) * ↑T.w * (starRingEnd ℂ) (e2 (zx z) (d0 (dl T.t))) * ss (zx z) ^ (T.e + k + 1) * ((starRingEnd ℂ) (e2 (zx z) (d0 T.L)) * e2 (zx z) T.G - …) -/ ring
  --> ⊢ (e2 (zx z) (C (T.e + k) T) / (4 * ss (zx z) ^ (T.e + k + 2))).re = ↑T.w * ((e2 (zx z) T.G * (starRingEnd ℂ) (e2 (zx z) T.G) + e2 (zx z) T.H * (starRingEnd ℂ) (e2 (zx z) T.H)) / (4 * ss (zx z) ^ (T.e + 2))).re
  · rw [←re_ofReal_mul]; congr 1; simp [Tm.C,sq2]; field_simp; /-> ⊢ ss (zx z) ^ k * ↑T.w * … * ss (zx z) ^ (T.e + 2) = ↑T.w * (e2 (zx z) T.G * (starRingEnd ℂ) (e2 (zx z) T.G) + e2 (zx z) T.H * (starRingEnd ℂ) (e2 (zx z) T.H)) * ss (zx z) ^ (T.e + k + 2) -/ ring
lemma Ok.add {n F C F' C'} (h : Ok n F C) (k : Ok n F' C') : Ok n (a2 F F') (a2 C C') :=
  (Raw.add h k).cg fun z _ => by simp [mul_add,add_div]
lemma Ok.mul {n F C} (h : Ok n F C) (k : ℕ) : Ok n (s2 k F) (s2 k C) :=
  (Raw.mul h k.cast_nonneg).cg fun z _ => ⟨by simp; ring,by simp [mul_div_assoc]⟩
def eq2 (a b : P2) : Bool := (a2 a (s2 (-1) b)).all fun r => r.all (·==0)
lemma eq2_s {a b} (h : eq2 a b) (x) : e2 x a=e2 x b := by
  have k (y) (l : P1) (h : l.all (·==0)) : e1 y l=0 := by induction l <;> simp_all [e1]
  have (l : P2) : (l.all fun r => r.all (·==0)) → e2 x l=0 := by
    induction l with
    --> ⊢ ([].all fun r => List.all r fun x => x == 0) = true → e2 x [] = 0
    | nil => simp [e2]
    --> c : P1;  l : List P1;  i : (l.all fun r => List.all r fun x => x == 0) = true → e2 x l = 0
    --> ⊢ ((c :: l).all fun r => List.all r fun x => x == 0) = true → e2 x (c :: l) = 0
    | cons c l i => rw [List.all_cons,Bool.and_eq_true]; intro h; /-> h : (List.all c fun x => x == 0) = true ∧ (l.all fun r => List.all r fun x => x == 0) = true -/ simp [e2,k _ _ h.1,i h.2]
  simpa [add_neg_eq_zero] using this _ h
lemma Ok.chunk {n F C} (l : List Tm) (h : (∀ T∈l, T.ok n) ∧ eq2 (sm (Tm.F n) l) F ∧ eq2 (sm (Tm.C n) l) C) : Ok n F C := by
  simp only [Ok,←eq2_s h.2.1,←eq2_s h.2.2]
  --> ⊢ Raw (fun z => (starRingEnd ℂ) (zb z) * e2 (zx z) (sm (Tm.F n) l) / (2 * ss (zx z) ^ (n + 1))) fun z => (e2 (zx z) (sm (Tm.C n) l) / (4 * ss (zx z) ^ (n + 2))).re
  replace h := h.1
  --> h : ∀ T ∈ l, Tm.ok n T
  induction l with
  --> h : ∀ T ∈ [], Tm.ok n T
  --> ⊢ Raw (fun z => (starRingEnd ℂ) (zb z) * e2 (zx z) (sm (Tm.F n) []) / (2 * ss (zx z) ^ (n + 1))) fun z => (e2 (zx z) (sm (Tm.C n) []) / (4 * ss (zx z) ^ (n + 2))).re
  | nil => simpa [sm,e2] using Raw.zero
  --> T : Tm
  --> i : (∀ T ∈ l, Tm.ok n T) → Raw (fun z => (starRingEnd ℂ) (zb z) * e2 (zx z) (sm (Tm.F n) l) / (2 * ss (zx z) ^ (n + 1))) fun z => (e2 (zx z) (sm (Tm.C n) l) / (4 * ss (zx z) ^ (n + 2))).re
  --> h : ∀ T_1 ∈ T :: l, Tm.ok n T_1
  --> ⊢ Raw (fun z => (starRingEnd ℂ) (zb z) * e2 (zx z) (sm (Tm.F n) (T :: l)) / (2 * ss (zx z) ^ (n + 1))) fun z => (e2 (zx z) (sm (Tm.C n) (T :: l)) / (4 * ss (zx z) ^ (n + 2))).re
  | cons T l i => rw [List.forall_mem_cons] at h; /-> h : Tm.ok n T ∧ ∀ x ∈ l, Tm.ok n x -/ exact (T.sound h.1).add (i h.2)
def f1 (k : ℕ) : P1 → P1 | [] => [] | c::l => (if k%3=0 then 3*c else 0)::f1 (k+2) l
def f2 (k : ℕ) : P2 → P2 | [] => [] | c::l => f1 k c::f2 (k+1) l
lemma e_f1 (y k l) : e1 y (f1 k l)=e1 y l+om^k*e1 (om^2*y) l+(om^k)^2*e1 ((om^2)^2*y) l := by
  induction l generalizing k with
  --> ⊢ e1 y (f1 k []) = e1 y [] + om ^ k * e1 (om ^ 2 * y) [] + (om ^ k) ^ 2 * e1 ((om ^ 2) ^ 2 * y) []
  | nil => simp [f1,e1]
  | cons c l h =>
    --> c : ℤ;  l : List ℤ
    --> h : ∀ (k : ℕ), e1 y (f1 k l) = e1 y l + om ^ k * e1 (om ^ 2 * y) l + (om ^ k) ^ 2 * e1 ((om ^ 2) ^ 2 * y) l
    --> ⊢ e1 y (f1 k (c :: l)) = e1 y (c :: l) + om ^ k * e1 (om ^ 2 * y) (c :: l) + (om ^ k) ^ 2 * e1 ((om ^ 2) ^ 2 * y) (c :: l)
    have : ((if k%3=0 then 3*c else 0 : ℤ):ℂ)=c*(1+om^k+(om^k)^2) := by
      rw [pow_eq_pow_mod k om3]; have := om2
      --> this : om ^ 2 + om + 1 = 0
      --> ⊢ ↑(if k % 3 = 0 then 3 * c else 0) = ↑c * (1 + om ^ (k % 3) + (om ^ (k % 3)) ^ 2)
      obtain h|h|h : k%3=0 ∨ k%3=1 ∨ k%3=2 := by omega
      all_goals rw [h]; norm_num [-mul_eq_zero,-zero_eq_mul]; grobner
    simp only [f1,e1,h,this]; /-> ⊢ ↑c * (1 + om ^ k + (om ^ k) ^ 2) + y * (e1 y l + om ^ (k + 2) * e1 (om ^ 2 * y) l + (om ^ (k + 2)) ^ 2 * e1 ((om ^ 2) ^ 2 * y) l) = ↑c + y * e1 y l + om ^ k * (↑c + om ^ 2 * y * e1 (om ^ 2 * y) l) + (om ^ k) ^ 2 * (↑c + (om ^ 2) ^ 2 * y * e1 ((om ^ 2) ^ 2 * y) l) -/ ring
lemma e_f2 (x k l) : e2 x (f2 k l)=e2 x l+om^k*e2 (om*x) l+(om^k)^2*e2 (om^2*x) l := by
  induction l generalizing k <;> simp only [f2,e2,e_f1,map_mul,map_pow,omc, *] <;> ring
def nb1 : P1 → ℕ | [] => 0 | c::l => c.natAbs+nb1 l
def nb2 : P2 → ℕ | [] => 0 | c::l => nb1 c+nb2 l
lemma b_1 {y : ℂ} {r : ℝ} (h1 : 1≤r) (hy : ‖y‖≤r) (l : P1) (n : ℕ) (h : l.length≤n+1) : ‖e1 y l‖≤nb1 l*r^n := by
  induction l generalizing n with
  --> h : [].length ≤ n + 1  ⊢ ‖e1 y []‖ ≤ ↑(nb1 []) * r ^ n
  | nil => simp [e1,nb1]
  | cons c l i =>
    --> c : ℤ;  l : List ℤ;  i : ∀ (n : ℕ), l.length ≤ n + 1 → ‖e1 y l‖ ≤ ↑(nb1 l) * r ^ n
    --> h : (c :: l).length ≤ n + 1  ⊢ ‖e1 y (c :: l)‖ ≤ ↑(nb1 (c :: l)) * r ^ n
    rcases n with _|n; simp at h; /-> h : l = []  ⊢ ‖e1 y (c :: l)‖ ≤ ↑(nb1 (c :: l)) * r ^ 0 -/ simp [h,e1,nb1]
    --> h : (c :: l).length ≤ n + 1 + 1  ⊢ ‖e1 y (c :: l)‖ ≤ ↑(nb1 (c :: l)) * r ^ (n + 1)
    rw [e1,nb1,Nat.cast_add,add_mul]; apply norm_add_le_of_le
    --> ⊢ ‖↑c‖ ≤ ↑c.natAbs * r ^ (n + 1)
    · simpa using le_mul_of_one_le_right (abs_nonneg (c:ℝ)) (one_le_pow₀ h1)
    --> ⊢ ‖y * e1 y l‖ ≤ ↑(nb1 l) * r ^ (n + 1)
    · grw [norm_mul,hy,i n (by simpa using h)]; apply le_of_eq; /-> ⊢ r * (↑(nb1 l) * r ^ n) = ↑(nb1 l) * r ^ (n + 1) -/ ring
lemma b_2 {y : ℂ} {r : ℝ} (h1 : 1≤r) (hy : ‖y‖≤r) (l : P2) (n m : ℕ) (h : l.length≤n+1) (k : ∀ c∈l, c.length ≤ m+1) : ‖e2 y l‖≤nb2 l*r^m*r^n := by
  induction l generalizing n with
  --> h : [].length ≤ n + 1;  k : ∀ c ∈ [], List.length c ≤ m + 1  ⊢ ‖e2 y []‖ ≤ ↑(nb2 []) * r ^ m * r ^ n
  | nil => simp [e2,nb2]
  | cons c l i =>
    --> c : P1;  l : List P1
    --> i : ∀ (n : ℕ), l.length ≤ n + 1 → (∀ c ∈ l, List.length c ≤ m + 1) → ‖e2 y l‖ ≤ ↑(nb2 l) * r ^ m * r ^ n
    --> h : (c :: l).length ≤ n + 1;  k : ∀ c_1 ∈ c :: l, List.length c_1 ≤ m + 1
    --> ⊢ ‖e2 y (c :: l)‖ ≤ ↑(nb2 (c :: l)) * r ^ m * r ^ n
    rw [List.forall_mem_cons] at k
    --> k : List.length c ≤ m + 1 ∧ ∀ x ∈ l, List.length x ≤ m + 1
    have := b_1 h1 ((norm_conj y).trans_le hy) c m k.1
    --> this : ‖e1 ((starRingEnd ℂ) y) c‖ ≤ ↑(nb1 c) * r ^ m
    rcases n with _|n; simp at h; /-> h : l = []  ⊢ ‖e2 y (c :: l)‖ ≤ ↑(nb2 (c :: l)) * r ^ m * r ^ 0 -/ simpa [h,e2,nb2]
    --> h : (c :: l).length ≤ n + 1 + 1  ⊢ ‖e2 y (c :: l)‖ ≤ ↑(nb2 (c :: l)) * r ^ m * r ^ (n + 1)
    rw [e2,nb2,Nat.cast_add,add_mul,add_mul]; apply norm_add_le_of_le
    --> ⊢ ‖e1 ((starRingEnd ℂ) y) c‖ ≤ ↑(nb1 c) * r ^ m * r ^ (n + 1)
    · exact this.trans (le_mul_of_one_le_right (by positivity) (one_le_pow₀ h1))
    --> ⊢ ‖y * e2 y l‖ ≤ ↑(nb2 l) * r ^ m * r ^ (n + 1)
    · grw [norm_mul,hy,i n (by simpa using h) k.2]; apply le_of_eq; /-> ⊢ r * (↑(nb2 l) * r ^ m * r ^ n) = ↑(nb2 l) * r ^ m * r ^ (n + 1) -/ ring
abbrev Tiny (n e : ℕ) (R : P2) := R.length≤n+1 ∧ (∀ c∈R, c.length≤n+1) ∧ nb2 R≤e
lemma sos {C : P2} {n : ℕ} (l : List P2) (w c e : ℕ) (h : Tiny n e (a2 (a2 C (s2 w (sm sq2 l))) (ms [[-c]] n))) (x) :
    (e2 x C/(4*ss x^n)).re ≤ (c+e)/4 := by
  have b := (re_le_norm _).trans (b_2 (y:=x) (r:=√(1+‖x‖^2)) (by simp) (Real.le_sqrt_of_sq_le (by simp)) _ _ _ h.1 h.2.1)
  --> b : (e2 x (a2 (a2 C (s2 (↑w) (sm sq2 l))) (ms [[-↑c]] n))).re ≤ ↑(nb2 (a2 (a2 C (s2 (↑w) (sm sq2 l))) (ms [[-↑c]] n))) * √(1 + ‖x‖ ^ 2) ^ n * √(1 + ‖x‖ ^ 2) ^ n
  rw [mul_assoc,←mul_pow,Real.mul_self_sqrt (by positivity)] at b
  --> b : … ≤ … * (1 + ‖x‖ ^ 2) ^ n
  grw [h.2.2] at b
  --> b : (e2 x (a2 (a2 C (s2 (↑w) (sm sq2 l))) (ms [[-↑c]] n))).re ≤ ↑e * (1 + ‖x‖ ^ 2) ^ n
  have p (l) : 0≤(e2 x (sm sq2 l)).re := by
    induction l <;> simp [sm,e2,sq2]; /-> h : Tiny n e (a2 (a2 C (s2 (↑w) (sm sq2 l))) (ms [[-↑c]] n));  b : (e2 x (a2 (a2 C (s2 (↑w) (sm sq2 l))) (ms [[-↑c]] n))).re ≤ ↑e * (1 + ‖x‖ ^ 2) ^ n;  tail_ih✝ : 0 ≤ (e2 x (sm sq2 tail✝)).re  ⊢ 0 ≤ (e2 x head✝).re * (e2 x head✝).re + (e2 x head✝).im * (e2 x head✝).im + (e2 x (sm sq2 tail✝)).re -/ nlinarith
  simp only [e_a2,e_s2,e_ms,ss_eq,←ofReal_pow,add_re,re_ofReal_mul] at b ⊢
  --> b : (e2 x C).re + (↑↑w * e2 x (sm sq2 l)).re + (1 + ‖x‖ ^ 2) ^ n * (e2 x [[-↑c]]).re ≤ ↑e * (1 + ‖x‖ ^ 2) ^ n
  --> ⊢ (e2 x C / (4 * ↑((1 + ‖x‖ ^ 2) ^ n))).re ≤ (↑c + ↑e) / 4
  simp [e2,e1] at b
  --> b : (e2 x C).re + ↑w * (e2 x (sm sq2 l)).re ≤ ↑e * (1 + ‖x‖ ^ 2) ^ n + (1 + ‖x‖ ^ 2) ^ n * ↑c
  rw [←div_div,div_ofReal_re,div_le_iff₀ (by positivity)]; simp
  --> ⊢ (e2 x C).re / 4 ≤ (↑c + ↑e) / 4 * (1 + ‖x‖ ^ 2) ^ n
  nlinarith [mul_nonneg w.cast_nonneg (p l)]
lemma Ok.raw {n F C} (h : Ok n F C) (L : ℕ) (hL : 0<L) (e : eq2 F (ms [[2*L,2*L]] (n+1))) :
    Raw (fun z => conj (z 0)) (fun z => (1+(e2 (zx z) C/(4*ss (zx z)^(n+2))).re/L)/3) := by
  have r : Raw (fun z => conj (∑ i, z i)) (fun _ => 1) := Raw.one (u:=fun z => ∑ i, z i)
    ⟨by fun_prop,fun _ _ => by fun_prop,fun i j z => Equiv.sum_comp _ z⟩ fun z _ => ⟨1,0,fun v => by
      --> z : Fin 3 → ℂ;  x✝ : good z;  v : ℂ
      --> ⊢ HasDerivAt (fun t => ∑ i, (z + t • Pi.single 0 v) i) (1 * v + 0 * (starRingEnd ℂ) v) 0
      simpa [Fin.sum_univ_three] using (hasDerivAt_id' (0:ℝ)).smul_const v,by simp,by simp⟩
  --> r : Raw (fun z => (starRingEnd ℂ) (∑ i, z i)) fun x => 1
  refine ((r.add (Raw.mul h (r:=1/L) (by positivity))).mul (r:=1/3) (by norm_num)).cg fun z g => ⟨?_,by ring⟩
  --> z : Fin 3 → ℂ;  g : good z
  --> ⊢ (starRingEnd ℂ) (z 0) = ↑(1 / 3) * ((starRingEnd ℂ) (∑ i, z i) + ↑(1 / ↑L) * ((starRingEnd ℂ) (zb z) * e2 (zx z) F / (2 * ss (zx z) ^ (n + 1))))
  have := ss0 (zx z); have : (L:ℂ)≠0 := by simp; /-> this : ss (zx z) ≠ 0  ⊢ ¬L = 0 -/ omega
  have t : 3*z 0=∑ i, z i+zx z*zb z+zb z := by
    rw [←za_eq (right_ne_zero_of_mul g),Fin.sum_univ_three,za,zb]; /-> ⊢ 3 * z 0 = z 0 + z 1 + z 2 + (z 0 + om * z 1 + om ^ 2 * z 2) + (z 0 + om ^ 2 * z 1 + om * z 2) -/ linear_combination -(z 1+z 2)*om2
  replace t := congrArg conj t
  --> t : (starRingEnd ℂ) (3 * z 0) = (starRingEnd ℂ) (∑ i, z i + zx z * zb z + zb z)
  simp [eq2_s e,e2,e1,map_ofNat] at t ⊢; field_simp; /-> t : 3 * (starRingEnd ℂ) (z 0) = ∑ x, (starRingEnd ℂ) (z x) + (starRingEnd ℂ) (zx z) * (starRingEnd ℂ) (zb z) + (starRingEnd ℂ) (zb z)  ⊢ (starRingEnd ℂ) (z 0) * 3 = ∑ x, (starRingEnd ℂ) (z x) + (starRingEnd ℂ) (zb z) * (1 + (starRingEnd ℂ) (zx z)) -/ linear_combination t
lemma Ok.spec1 {n F C b} (h : Ok n F C) (L : ℕ) (hL : 0<L) (e : eq2 F (ms [[2*L,2*L]] (n+1)))
    (hb : ∀ x, (e2 x C/(4*ss x^(n+2))).re ≤ b) {c : ℝ} (c0 : 0≤c) (hc : (1+b/L)/3≤c) : Spec c (3*c) := by
  refine (h.raw L hL e).spec c0 (fun z _ => by grw [hb,hc]) fun z _ => ?_
  --> z : Fin 3 → ℂ;  x✝ : ∀ (i : Fin 3), good (z ∘ ⇑(Equiv.addRight i))
  --> ⊢ ∑ i, (1 + (e2 (zx (z ∘ ⇑(Equiv.addRight i))) C / (4 * ss (zx (z ∘ ⇑(Equiv.addRight i))) ^ (n + 2))).re / ↑L) / 3 ≤ 3 * c
  rw [Fin.sum_univ_three]; grw [hb,hb,hb]; /-> ⊢ (1 + b / ↑L) / 3 + (1 + b / ↑L) / 3 + (1 + b / ↑L) / 3 ≤ 3 * c -/ linarith
lemma zx_c (z : Z) : zx (z∘Equiv.addRight 1)=om*zx z ∧ zx (z∘Equiv.addRight 2)=om^2*zx z := by
  have := om3
  --> this : om ^ 3 = 1
  have o : om≠0 := by grobner
  constructor <;> simp only [zx,←mul_div_assoc] <;> symm
  --> ⊢ om * za z / zb z = za (z ∘ ⇑(Equiv.addRight 1)) / zb (z ∘ ⇑(Equiv.addRight 1))
  · rw [←mul_div_mul_left _ _ o]; /-> ⊢ om * (om * za z) / (om * zb z) = za (z ∘ ⇑(Equiv.addRight 1)) / zb (z ∘ ⇑(Equiv.addRight 1)) -/ congr 1 <;> simp [za,zb] <;> grobner
  --> ⊢ om ^ 2 * za z / zb z = za (z ∘ ⇑(Equiv.addRight 2)) / zb (z ∘ ⇑(Equiv.addRight 2))
  · rw [←mul_div_mul_left _ _ (pow_ne_zero 2 o)]; /-> ⊢ om ^ 2 * (om ^ 2 * za z) / (om ^ 2 * zb z) = za (z ∘ ⇑(Equiv.addRight 2)) / zb (z ∘ ⇑(Equiv.addRight 2)) -/ congr 1 <;> simp [za,zb] <;> grobner
lemma Ok.spec3 {n F C b} (h : Ok n F C) (L : ℕ) (hL : 0<L) (e : eq2 F (ms [[2*L,2*L]] (n+1)))
    (hb : ∀ x, (e2 x (f2 0 C)/(4*ss x^(n+2))).re ≤ b) {c : ℝ} (c0 : 0≤c) (hc : 1+b/L/3≤c) (N : ℕ) (s : Tiny (n+2) N (a2 (a2 C (s2 (0:ℕ) (sm sq2 []))) (ms [[-(0:ℕ)]] (n+2)))) : ∃ c1, Spec c1 c := by
  refine ⟨(1+(((0:ℕ)+N)/4)/L)/3,(h.raw L hL e).spec (by positivity) (fun z _ => by grw [sos _ _ _ _ s]) fun z _ => ?_⟩
  --> z : Fin 3 → ℂ;  x✝ : ∀ (i : Fin 3), good (z ∘ ⇑(Equiv.addRight i))
  --> ⊢ ∑ i, (1 + (e2 (zx (z ∘ ⇑(Equiv.addRight i))) C / (4 * ss (zx (z ∘ ⇑(Equiv.addRight i))) ^ (n + 2))).re / ↑L) / 3 ≤ c
  have a (x) : ss (om*x)=ss x ∧ ss (om^2*x)=ss x := by simp [ss_eq,om_n]
  have b : z∘Equiv.addRight 0=z := by simp
  grw [←hc,←hb (zx z)]
  --> ⊢ … ≤ 1 + (e2 (zx z) (f2 0 C) / (4 * ss (zx z) ^ (n + 2))).re / ↑L / 3
  simp only [Fin.sum_univ_three,zx_c,a,b,e_f2,pow_zero,one_pow,one_mul,add_div,add_re]; /-> ⊢ 1 / 3 + (e2 (zx z) C / (4 * ss (zx z) ^ (n + 2))).re / ↑L / 3 + (1 / 3 + (e2 (om * zx z) C / (4 * ss (zx z) ^ (n + 2))).re / ↑L / 3) + (1 / 3 + (e2 (om ^ 2 * zx z) C / (4 * ss (zx z) ^ (n + 2))).re / ↑L / 3) ≤ 1 + ((e2 (zx z) C / (4 * ss (zx z) ^ (n + 2))).re / ↑L / 3 + (e2 (om * zx z) C / (4 * ss (zx z) ^ (n + 2))).re / ↑L / 3 + (e2 (om ^ 2 * zx z) C / (4 * ss (zx z) ^ (n + 2))).re / ↑L / 3) -/ linarith
end
end
end
section
noncomputable section
namespace Kp
set_option Elab.async false
local notation "ip" => Int.ofNat
local notation "ng" => Int.negSucc
def c0_0 : P2 := [[ip (nat_lit 0),ip (nat_lit 85541330094170),ip (nat_lit 0),ng (nat_lit 112955706837943),ip (nat_lit 106515958664457512),ip (nat_lit 0),ip (nat_lit 2629762702815672),ng (nat_lit 1276969853027387579),ip (nat_lit 0),ip (nat_lit 22723216448857598),ip (nat_lit 3642953001609008898),ip (nat_lit 0),ng (nat_lit 181216453052064551),ng (nat_lit 1351547154759942479),ip (nat_lit 0),ip (nat_lit 194080461660773262),ng (nat_lit 200285931995805687)],
[ip (nat_lit 0),ng (nat_lit … (the rest is mostly numbers)
def c0_1 : P2 := [[ip (nat_lit 7207581073307046),ng (nat_lit 15915299229958769),ng (nat_lit 14635191837209601),ip (nat_lit 14943084411704762),ng (nat_lit 272172675652200409),ng (nat_lit 924346561742961731),ip (nat_lit 5456176574052494320),ng (nat_lit 2644875928347324115),ip (nat_lit 1767426718480917916),ip (nat_lit 6473989867549784776),ng (nat_lit 8200574836867093117),ip (nat_lit 5805119548846749660),ng (nat_lit 147423244719307557123),ip (nat_lit 129848899837634539458),ng (nat_lit … (the rest is mostly numbers)
def t0 : List Tm := [⟨1,false,8,9,[(-26889815, 4, 6), (1818801, 4, 9), (-16498831, 5, 1), (44880277, 5, 4), (5642741, 5, 7), (38022075, 6, 2… (a table of numbers)
lemma o0 : Ok 17 c0_0 c0_1 := .chunk t0 (by decide +kernel)

-- Left out here: 44 repetitive declarations (c4_0, c4_1, t4, …, o114).
def qs : List P2 := [[[ng (nat_lit 6509017687),ip (nat_lit 11357586324),ng (nat_lit 34983560545),ng (nat_lit 169076385654),ip (nat_lit 502284927861),ng (nat_lit 900334669586),ip (nat_lit 766221922839),ng (nat_lit 249397160768),ng (nat_lit 175435243998),ip (nat_lit 16854790480)],
[ip (nat_lit 8945786227),ip (nat_lit 197029080467),ip (nat_lit 178745461147),ip (nat_lit 299042361057),ng (nat_lit 1025778646374),ng (nat_lit 444027752544),ip (nat_lit 4455383718889),ng (nat_lit 885413830676),ip … (the rest is mostly numbers)
lemma spec : Spec 1.26636 (3*1.26636) := (((((((((o0.add o4).add o8).add o12).add o16).add o20).add o24).add o28).mul 9675818650110699351671814684991826794642821482881069596078243840).add (((o30.add o58).add o86).add o114)).spec1 9675915409264791999591810603097857773220553688417953775616000000000000000000000000 (by decide +kernel) (by decide +kernel) (sos qs 967591540926479199959181060309785777322055368841795377561600 108333684284357408781918506507193165442650242096595185354008029555427143350243568420 8243938007552809405461617179357923259858453724075957801772111076911070182456 (by decide +kernel)) (by norm_num) (by norm_num)

-- Left out here: 70 repetitive declarations (c0_0, c0_1, t0, …, spec).
end Kp
end
open MeasureTheory Filter Topology
open scoped ContDiff
noncomputable section
section
open Real Numerics Finset
def ga (a u : ℝ) (r : Space) := exp (-a*‖r-onY u‖^2)
lemma HI.three {f : Fin 3 → ℝ → ℝ} {a : Fin 3 → ℝ} (h : ∀ k, HI (f k) (a k)) : HI (fun r : Space => ∏ k, f k (r k)) (∏ k, a k) :=
  (HI.pi h).comp (PiLp.volume_preserving_ofLp _) (MeasurableEquiv.toLp 2 _).symm.measurableEmbedding
lemma g3 {p} (hp : 0<p) (a b c : ℝ) (P : Space) (k : Fin 3) :
    HI (fun r : Space => (a+b*(r k-P k)+c*(r k-P k)^2)*exp (-p*‖r-P‖^2)) ((a+c/(2*p))*√(π/p)^3) := by
  refine (HI.three fun j => (gmom hp (if j=k then a else 1) (if j=k then b else 0) (if j=k then c else 0)).shift (P j)).cg (fun r => ?_) ?_
  --> r : Space
  --> ⊢ … = ∏ k_1, ((if k_1 = k then a else 1) + (if k_1 = k then b else 0) * (r.ofLp k_1 - P.ofLp k_1) + (if k_1 = k then c else 0) * (r.ofLp k_1 - P.ofLp k_1) ^ 2) * rexp (-p * (r.ofLp k_1 - P.ofLp k_1) ^ 2)
  · rw [prod_mul_distrib,←exp_sum,←mul_sum,nsq3,Fin.sum_univ_three,prod_eq_single k (by simp +contextual) (by simp)]; /-> ⊢ … * rexp (-p * ((r - P).ofLp 0 ^ 2 + (r - P).ofLp 1 ^ 2 + (r - P).ofLp 2 ^ 2)) = ((if k = k then a else 1) + (if k = k then b else 0) * (r.ofLp k - P.ofLp k) + (if k = k then c else 0) * (r.ofLp k - P.ofLp k) ^ 2) * rexp (-p * ((r.ofLp 0 - P.ofLp 0) ^ 2 + (r.ofLp 1 - P.ofLp 1) ^ 2 + (r.ofLp 2 - P.ofLp 2) ^ 2)) -/ simp
  --> ⊢ (a + c / (2 * p)) * √(π / p) ^ 3 = ∏ k_1, ((if k_1 = k then a else 1) + (if k_1 = k then c else 0) / (2 * p)) * √(π / p)
  · rw [prod_mul_distrib,prod_eq_single k (by simp +contextual) (by simp)]; /-> ⊢ (a + c / (2 * p)) * √(π / p) ^ 3 = ((if k = k then a else 1) + (if k = k then c else 0) / (2 * p)) * ∏ x, √(π / p) -/ simp
lemma gpr {a b : ℝ} (h : 0<a+b) (A B r : Space) : exp (-a*‖r-A‖^2)*exp (-b*‖r-B‖^2)=exp (-red a b*‖A-B‖^2)*exp (-(a+b)*‖r-(a+b)⁻¹•(a•A+b•B)‖^2) := by
  simp only [←exp_add]; congr 1; simp [nsq3,red]; field_simp; ring
lemma gov {a b : ℝ} (h : 0<a+b) (A B : Space) : HI (fun r : Space => exp (-a*‖r-A‖^2)*exp (-b*‖r-B‖^2)) (exp (-red a b*‖A-B‖^2)*√(π/(a+b))^3) :=
  ((g3 h 1 0 0 ((a+b)⁻¹•(a•A+b•B)) 0).mul (exp (-red a b*‖A-B‖^2))).cg (fun r => by rw [gpr h]; ring) (by simp)
lemma onY_d (u v) : ‖onY u-onY v‖^2=(u-v)^2 := by simp [nsq3,onY]
lemma gaga {a b : ℝ} (h : 0<a+b) (u v r) : ga a u r*ga b v r=exp (-red a b*(u-v)^2)*ga (a+b) (cen a u b v) r := by
  simp only [ga,gpr h,onY_d]; congr 6; ext k; fin_cases k <;> simp [onY,cen,div_eq_inv_mul]
  --> ⊢ (a + b)⁻¹ * (a * u) + (a + b)⁻¹ * (b * v) = (a + b)⁻¹ * (a * u + b * v)
  ring
lemma boysI {α} [MeasureSpace α] [SigmaFinite (volume : Measure α)] {w d : α → ℝ} (mw : Measurable w) (md : Measurable d) (w0 : ∀ x, 0≤ w x) (d0 : ∀ x, 0≤ d x)
    {m S R : ℝ} (hm : 0 < m) (hS : 0 ≤ S) (h : ∀ t : ℝ, HI (fun x => w x*exp (-t^2*d x^2)) (S*√(m/(m+t^2))^3*exp (-red m (t^2)*R))) : HI (fun x => w x/d x) (S*pot m R) := by
  let Φ := fun u : ℝ => ∫ s in (0:ℝ)..u, exp (-(m*R)*s^2)
  have dΦ (u) : HasDerivAt Φ (exp (-(m*R)*u^2)) u := (Continuous.integral_hasStrictDerivAt (f:=fun s => exp (-(m*R)*s^2)) (by fun_prop) 0 u).hasDerivAt
  have D (t : ℝ) : HasDerivAt (fun t => S*√m*Φ (t/√(m+t^2))) (S*√(m/(m+t^2))^3*exp (-red m (t^2)*R)) t := by
    have p : 0 < m+t^2 := by positivity
    refine (((dΦ _).comp t ((hasDerivAt_id' t).fun_div (((hasDerivAt_pow 2 t).const_add m).sqrt p.ne') (by positivity))).const_mul _).congr_deriv ?_
    --> ⊢ S * √m * (rexp (-(m * R) * (t / √(m + t ^ 2)) ^ 2) * ((1 * √(m + t ^ 2) - t * (↑2 * t ^ (2 - 1) / (2 * √(m + t ^ 2)))) / √(m + t ^ 2) ^ 2)) = S * √(m / (m + t ^ 2)) ^ 3 * rexp (-red m (t ^ 2) * R)
    rw [show -(m*R)*(t/√(m+t^2))^2= -red m (t^2)*R by rw [div_pow,sq_sqrt p.le,red]; ring,sqrt_div hm.le]
    --> ⊢ S * √m * (rexp (-red m (t ^ 2) * R) * …) = S * (√m / √(m + t ^ 2)) ^ 3 * rexp (-red m (t ^ 2) * R)
    field_simp; rw [sq_sqrt p.le,sq_sqrt hm.le]; simp only [Nat.reduceSub]; /-> ⊢ S * ((m + t ^ 2) * 2 - t * ↑2 * t ^ 1) = S * m * 2 -/ ring
  have T : Tendsto (fun t : ℝ => t/√(m+t^2)) atTop (𝓝 1) := by
    have := ((((tendsto_pow_atTop (α:=ℝ) two_ne_zero).const_div_atTop m).add_const 1).sqrt).inv₀ (by simp)
    --> this : Tendsto (fun x => (√(m / x ^ 2 + 1))⁻¹) atTop (𝓝 (√(0 + 1))⁻¹)
    simp at this; refine this.congr' ((eventually_gt_atTop 0).mono fun t h => ?_)
    --> this : Tendsto (fun x => (√(m / x ^ 2 + 1))⁻¹) atTop (𝓝 1);  t : ℝ;  h : 0 < t
    --> ⊢ (√(m / t ^ 2 + 1))⁻¹ = (fun t => t / √(m + t ^ 2)) t
    dsimp only; /-> ⊢ (√(m / t ^ 2 + 1))⁻¹ = t / √(m + t ^ 2) -/ rw [div_add_one (by positivity),sqrt_div (by positivity),sqrt_sq h.le,inv_div]
  have T2 := ((dΦ 1).continuousAt.tendsto.comp T).const_mul (S*√m)
  --> T2 : Tendsto (fun x => S * √m * (Φ ∘ fun t => t / √(m + t ^ 2)) x) atTop (𝓝 (S * √m * Φ 1))
  have I1 := integrableOn_Ioi_deriv_of_nonneg' (a:=0) (fun t _ => D t) (fun t _ => by positivity) T2
  --> I1 : IntegrableOn (fun t => S * √(m / (m + t ^ 2)) ^ 3 * rexp (-red m (t ^ 2) * R)) (Set.Ioi 0) volume
  have I2 := integral_Ioi_of_hasDerivAt_of_nonneg' (a:=0) (fun t _ => D t) (fun t _ => by positivity) T2
  --> I2 : ∫ (x : ℝ) in Set.Ioi 0, S * √(m / (m + x ^ 2)) ^ 3 * rexp (-red m (x ^ 2) * R) = S * √m * Φ 1 - S * √m * Φ (0 / √(m + 0 ^ 2))
  have I : Integrable (fun p : α×ℝ => w p.1*exp (-p.2^2*d p.1^2)) (volume.prod (volume.restrict (Set.Ioi 0))) := by
    refine (integrable_prod_iff' (Measurable.aestronglyMeasurable (by fun_prop))).2 ⟨ae_of_all _ fun t => (h t).1,?_⟩
    --> ⊢ Integrable (fun y => ∫ (x : α), ‖w (x, y).1 * rexp (-(x, y).2 ^ 2 * d (x, y).1 ^ 2)‖) (volume.restrict (Set.Ioi 0))
    simp only [norm_mul,norm_eq_abs,abs_exp,abs_of_nonneg (w0 _),(h _).2]; /-> ⊢ Integrable (fun y => S * √(m / (m + y ^ 2)) ^ 3 * rexp (-red m (y ^ 2) * R)) (volume.restrict (Set.Ioi 0)) -/ exact I1
  have J : HI _ _ := ⟨I.integral_prod_left,(integral_prod _ I).symm.trans (integral_prod_symm _ I)⟩
  --> J : HI (fun x => ∫ (y : ℝ) in Set.Ioi 0, w (x, y).1 * rexp (-(x, y).2 ^ 2 * d (x, y).1 ^ 2)) (∫ (y : ℝ) in Set.Ioi 0, ∫ (x : α), w (x, y).1 * rexp (-(x, y).2 ^ 2 * d (x, y).1 ^ 2))
  refine (J.mul (2/√π)).cg (fun x => ?_) ?_
  --> x : α
  --> ⊢ w x / d x = 2 / √π * ∫ (y : ℝ) in Set.Ioi 0, w (x, y).1 * rexp (-(x, y).2 ^ 2 * d (x, y).1 ^ 2)
  · simp only [show ∀ t : ℝ, -t^2*d x^2= -d x^2*t^2 by intro t; /-> t : ℝ -/ ring]
    --> ⊢ w x / d x = 2 / √π * ∫ (y : ℝ) in Set.Ioi 0, w x * rexp (-d x ^ 2 * y ^ 2)
    rw [integral_const_mul,integral_gaussian_Ioi,sqrt_div pi_pos.le,sqrt_sq (d0 x)]; /-> ⊢ w x / d x = 2 / √π * (w x * (√π / d x / 2)) -/ field_simp
  --> ⊢ S * pot m R = 2 / √π * ∫ (y : ℝ) in Set.Ioi 0, ∫ (x : α), w (x, y).1 * rexp (-(x, y).2 ^ 2 * d (x, y).1 ^ 2)
  · simp only [(h _).2,I2]; simp [pot,boys,Φ]; /-> ⊢ S * (2 / √π * √m * ∫ (t : ℝ) in 0..1, rexp (-(m * R * t ^ 2))) = 2 / √π * (S * √m * ∫ (t : ℝ) in 0..1, rexp (-(m * R * t ^ 2))) -/ ring
lemma gnuc {p} (hp : 0<p) (u c) : HI (fun r => ga p u r/‖r-onY c‖) (√(π/p)^3*pot p ((u-c)^2)) :=
  boysI (by fun_prop) (by fun_prop) (fun _ => (exp_pos _).le) (fun _ => norm_nonneg _) hp (by positivity) fun t =>
  (gov (a:=p) (b:=t^2) (by positivity) (onY u) (onY c)).cg (fun _ => rfl) (by
    --> ⊢ √(π / p) ^ 3 * √(p / (p + t ^ 2)) ^ 3 * rexp (-red p (t ^ 2) * (u - c) ^ 2) = rexp (-red p (t ^ 2) * ‖onY u - onY c‖ ^ 2) * √(π / (p + t ^ 2)) ^ 3
    rw [onY_d,←mul_pow,←sqrt_mul (by positivity),div_mul_div_cancel₀ hp.ne',mul_comm])
lemma grep {p q} (hp : 0<p) (hq : 0<q) (u v) : HI (fun r : Space×Space => ga p u r.1*ga q v r.2/‖r.1-r.2‖) (√(π/p)^3*√(π/q)^3*pot (red p q) ((u-v)^2)) := by
  refine boysI (by unfold ga; fun_prop) (by fun_prop) (fun _ => by unfold ga; positivity) (fun _ => norm_nonneg _) (by unfold red; positivity) (by positivity) fun t => ?_
  --> t : ℝ
  --> ⊢ HI (fun x => ga p u x.1 * ga q v x.2 * rexp (-t ^ 2 * ‖x.1 - x.2‖ ^ 2)) (√(π / p) ^ 3 * √(π / q) ^ 3 * √(red p q / (red p q + t ^ 2)) ^ 3 * rexp (-red (red p q) (t ^ 2) * (u - v) ^ 2))
  have a (x : Space) : HI (fun y => ga p u x*ga q v y*exp (-t^2*‖x-y‖^2)) (√(π/(q+t^2))^3*(ga p u x*ga (red q (t^2)) v x)) :=
    ((gov (a:=q) (b:=t^2) (by positivity) (onY v) x).mul (ga p u x)).cg (fun y => by simp only [ga,norm_sub_rev x y]; ring) (by simp only [ga,norm_sub_rev x]; /-> x : Space  ⊢ √(π / (q + t ^ 2)) ^ 3 * (rexp (-p * ‖onY u - x‖ ^ 2) * rexp (-red q (t ^ 2) * ‖onY v - x‖ ^ 2)) = rexp (-p * ‖onY u - x‖ ^ 2) * (rexp (-red q (t ^ 2) * ‖onY v - x‖ ^ 2) * √(π / (q + t ^ 2)) ^ 3) -/ ring)
  have b := (gov (a:=p) (b:=red q (t^2)) (by unfold red; positivity) (onY u) (onY v)).mul (√(π/(q+t^2))^3)
  --> b : HI (fun x => √(π / (q + t ^ 2)) ^ 3 * (rexp (-p * ‖x - onY u‖ ^ 2) * rexp (-red q (t ^ 2) * ‖x - onY v‖ ^ 2))) (√(π / (q + t ^ 2)) ^ 3 * (rexp (-red p (red q (t ^ 2)) * ‖onY u - onY v‖ ^ 2) * √(π / (p + red q (t ^ 2))) ^ 3))
  have I : Integrable (fun r : Space×Space => ga p u r.1*ga q v r.2*exp (-t^2*‖r.1-r.2‖^2)) (volume.prod volume) := by
    refine (integrable_prod_iff (Continuous.aestronglyMeasurable (by unfold ga; fun_prop))).2 ⟨ae_of_all _ fun x => (a x).1,?_⟩
    --> ⊢ Integrable (fun x => ∫ (y : Space), ‖ga p u (x, y).1 * ga q v (x, y).2 * rexp (-t ^ 2 * ‖(x, y).1 - (x, y).2‖ ^ 2)‖) volume
    have n (a u r) : |ga a u r|=ga a u r := abs_exp _
    simp only [norm_mul,norm_eq_abs,abs_exp,n,(a _).2]; /-> ⊢ Integrable (fun x => √(π / (q + t ^ 2)) ^ 3 * (ga p u x * ga (red q (t ^ 2)) v x)) volume -/ exact b.1
  refine ⟨I,(integral_prod _ I).trans ?_⟩
  --> ⊢ ∫ (x : Space) (y : Space), ga p u (x, y).1 * ga q v (x, y).2 * rexp (-t ^ 2 * ‖(x, y).1 - (x, y).2‖ ^ 2) = … * …
  simp only [(a _).2]; refine b.2.trans ?_
  --> ⊢ √(π / (q + t ^ 2)) ^ 3 * (rexp (-red p (red q (t ^ 2)) * ‖onY u - onY v‖ ^ 2) * √(π / (p + red q (t ^ 2))) ^ 3) = …
  rw [onY_d,mul_left_comm,mul_comm]; congr 1
  --> ⊢ √(π / (q + t ^ 2)) ^ 3 * √(π / (p + red q (t ^ 2))) ^ 3 = …
  · simp (disch:=positivity) only [←mul_pow,←sqrt_mul,red]; congr 2; field_simp; /-> ⊢ q * p + t ^ 2 * (p + q) = (q + t ^ 2) * p + q * t ^ 2 -/ ring
  --> ⊢ rexp (-red p (red q (t ^ 2)) * (u - v) ^ 2) = rexp (-red (red p q) (t ^ 2) * (u - v) ^ 2)
  · congr 3; unfold red; field_simp; /-> ⊢ t ^ 2 * (p * q + t ^ 2 * (p + q)) = t ^ 2 * (p * (q + t ^ 2) + q * t ^ 2) -/ ring
@[fun_prop] lemma ga_s (a u) : ContDiff ℝ ∞ (ga a u) := by unfold ga; simp only [nsq3]; /-> ⊢ ContDiff ℝ ∞ fun r => rexp (-a * ((r - onY u).ofLp 0 ^ 2 + (r - onY u).ofLp 1 ^ 2 + (r - onY u).ofLp 2 ^ 2)) -/ fun_prop
def dga (a u : ℝ) (k : Fin 3) (r : Space) := -2*a*(r k-onY u k)*ga a u r
lemma dnsq (r c : Space) (k) : HasDerivAt (fun t : ℝ => ‖r+t•ee k-c‖^2) (2*(r k-c k)) 0 := by
  refine ((((hasDerivAt_id' (0:ℝ)).smul_const (ee k)).const_add r).sub_const c).norm_sq.congr_deriv ?_
  simp [ee,EuclideanSpace.inner_single_right]
lemma ga_d (a u k r) : HasDerivAt (fun t : ℝ => ga a u (r+t•ee k)) (dga a u k r) 0 :=
  ((dnsq r (onY u) k).const_mul (-a)).exp.congr_deriv (by simp only [zero_smul,add_zero,dga,ga]; /-> ⊢ rexp (-a * ‖r - onY u‖ ^ 2) * (-a * (2 * (r.ofLp k - (onY u).ofLp k))) = -2 * a * (r.ofLp k - (onY u).ofLp k) * rexp (-a * ‖r - onY u‖ ^ 2) -/ ring)
def bs (i : ℕ) := ga (ex i) (cy i)
def orb (m : ℕ) (r : Space) := ∑ i∈range nb, co m i*bs i r
def dorb (m : ℕ) (k : Fin 3) (r : Space) := ∑ i∈range nb, co m i*dga (ex i) (cy i) k r
lemma ssum (s : Finset ℕ) (a b f g : ℕ → ℝ) : (∑ i∈s, a i*f i)*(∑ i∈s, b i*g i)=∑ i∈s, ∑ j∈s, a i*b j*(f i*g j) := by
  rw [sum_mul_sum]; congr! 2; /-> x✝¹ : ℕ;  a✝¹ : x✝¹ ∈ s;  x✝ : ℕ;  a✝ : x✝ ∈ s  ⊢ a x✝¹ * f x✝¹ * (b x✝ * g x✝) = a x✝¹ * b x✝ * (f x✝¹ * g x✝) -/ ring
lemma HI.two {α} [MeasureSpace α] {n : ℕ} {f : ℕ → ℕ → α → ℝ} {v : ℕ → ℕ → ℝ} (a b : ℕ → ℝ) (h : ∀ i<n, ∀ j<n, HI (f i j) (v i j)) :
    HI (fun x => ∑ i∈range n, ∑ j∈range n, a i*b j*f i j x) (∑ i∈range n, ∑ j∈range n, a i*b j*v i j) :=
  HI.sum fun i hi => HI.sum fun j hj => (h i (mem_range.1 hi) j (mem_range.1 hj)).mul _
lemma s3w (s : Finset ℕ) (c : ℕ → ℕ → ℝ) (f : Fin 3 → ℕ → ℕ → ℝ) : ∑ k, ∑ i∈s, ∑ j∈s, c i j*f k i j=∑ i∈s, ∑ j∈s, c i j*∑ k, f k i j := by
  simp only [Fin.sum_univ_three,mul_add,sum_add_distrib]
def nuc (r : Space) := 4/‖r-onY 0‖+1/‖r-onY 2.507‖+1/‖r-onY (-2.507)‖
section
variable (H : Facts)
include H
lemma oS (m n) : HI (fun r => orb m r*orb n r) (Numerics.s1 m n) := by
  simp only [orb,ssum]; /-> ⊢ HI (fun r => ∑ i ∈ range nb, ∑ j ∈ range nb, co m i * co n j * (bs i r * bs j r)) (Numerics.s1 m n) -/ exact HI.two _ _ fun i hi j hj => (gov (add_pos (H.1 i hi) (H.1 j hj)) (onY (cy i)) (onY (cy j))).cg (fun _ => rfl) (by rw [onY_d]; /-> i : ℕ;  hi : i < nb;  j : ℕ;  hj : j < nb  ⊢ s0 i j = rexp (-red (ex i) (ex j) * (cy i - cy j) ^ 2) * √(π / (ex i + ex j)) ^ 3 -/ rfl)
lemma oT (m n) : HI (fun r => ∑ k, dorb m k r*dorb n k r) (t1 m n) := by
  simp only [dorb,ssum,s3w]; refine HI.two _ _ fun i hi j hj => ?_
  --> i : ℕ;  hi : i < nb;  j : ℕ;  hj : j < nb
  --> ⊢ HI (fun r => ∑ k, dga (ex i) (cy i) k r * dga (ex j) (cy j) k r) (t0 i j)
  have p := add_pos (H.1 i hi) (H.1 j hj)
  --> p : 0 < ex i + ex j
  simp only [t0,s0,ov]; generalize ex i=a,ex j=b,cy i=u,cy j=v at *
  --> a b u v : ℝ;  p : 0 < a + b
  --> ⊢ HI (fun r => ∑ k, dga a u k r * dga b v k r) (rexp (-red a b * (u - v) ^ 2) * √(π / (a + b)) ^ 3 * (2 * red a b * (3 - 2 * red a b * (u - v) ^ 2)))
  let P := onY (cen a u b v)
  refine ((HI.sum (s:=univ) fun k _ => g3 p ((P k-onY u k)*(P k-onY v k)) (2*P k-onY u k-onY v k) 1 P k).mul (4*a*b*exp (-red a b*(u-v)^2))).cg (fun r => ?_) ?_
  --> r : Space
  --> ⊢ ∑ k, dga a u k r * dga b v k r = 4 * a * b * rexp (-red a b * (u - v) ^ 2) * ∑ i, ((P.ofLp i - (onY u).ofLp i) * (P.ofLp i - (onY v).ofLp i) + (2 * P.ofLp i - (onY u).ofLp i - (onY v).ofLp i) * (r.ofLp i - P.ofLp i) + 1 * (r.ofLp i - P.ofLp i) ^ 2) * rexp (-(a + b) * ‖r - P‖ ^ 2)
  · rw [mul_sum]; congr! 1 with k
    --> k : Fin 3;  a✝ : k ∈ univ
    --> ⊢ dga a u k r * dga b v k r = … * (((P.ofLp k - (onY u).ofLp k) * (P.ofLp k - (onY v).ofLp k) + (2 * P.ofLp k - (onY u).ofLp k - (onY v).ofLp k) * (r.ofLp k - P.ofLp k) + 1 * (r.ofLp k - P.ofLp k) ^ 2) * rexp (-(a + b) * ‖r - P‖ ^ 2))
    have := gaga p u v r; simp only [dga,ga,P] at this ⊢
    --> this : rexp (-a * ‖r - onY u‖ ^ 2) * rexp (-b * ‖r - onY v‖ ^ 2) = rexp (-red a b * (u - v) ^ 2) * rexp (-(a + b) * ‖r - onY (cen a u b v)‖ ^ 2)
    --> ⊢ (long)
    linear_combination 4*a*b*(r k-onY u k)*(r k-onY v k)*this
  --> ⊢ … * … = 4 * a * b * rexp (-red a b * (u - v) ^ 2) * ∑ i, ((P.ofLp i - (onY u).ofLp i) * (P.ofLp i - (onY v).ofLp i) + 1 / (2 * (a + b))) * √(π / (a + b)) ^ 3
  · generalize exp _=e; generalize √_=s; simp [Fin.sum_univ_three,P,onY,cen,red]; field_simp; /-> e s : ℝ  ⊢ e * s ^ 3 * 2 ^ 2 * a * b * ((a + b) * 3 - 2 * a * b * (u - v) ^ 2) = e * s ^ 3 * a * b * 4 * (a + b + (2 * (a * u + b * v - (a + b) * u) * (a * u + b * v - (a + b) * v) + (a + b)) + (a + b)) -/ ring
lemma oV (c m n) : HI (fun r => orb m r*orb n r/‖r-onY c‖) (v1 c m n) := by
  simp only [orb,ssum,sum_div,mul_div_assoc (_*_)]; refine HI.two _ _ fun i hi j hj => ?_
  --> i : ℕ;  hi : i < nb;  j : ℕ;  hj : j < nb  ⊢ HI (fun r => bs i r * bs j r / ‖r - onY c‖) (v0 c i j)
  have p := add_pos (H.1 i hi) (H.1 j hj)
  --> p : 0 < ex i + ex j
  simp only [bs,gaga p,v0,s0,ov,mul_div_assoc,mul_assoc]; /-> ⊢ HI (fun r => rexp (-red (ex i) (ex j) * (cy i - cy j) ^ 2) * (ga (ex i + ex j) (cen (ex i) (cy i) (ex j) (cy j)) r / ‖r - onY c‖)) (rexp (-red (ex i) (ex j) * (cy i - cy j) ^ 2) * (√(π / (ex i + ex j)) ^ 3 * pot (ex i + ex j) ((cen (ex i) (cy i) (ex j) (cy j) - c) ^ 2))) -/ exact (gnuc p _ _).mul _
lemma oW (m n) : HI (fun r => nuc r*(orb m r*orb n r)) (w1 m n) :=
  ((((oV H 0 m n).mul 4).add (oV H 2.507 m n)).add (oV H (-2.507) m n)).cg (fun r => by unfold nuc; ring) rfl
lemma oG (m n p q) : HI (fun r : Space×Space => (orb m r.1*orb n r.1)*(orb p r.2*orb q r.2)/‖r.1-r.2‖) (g1 m n p q) := by
  refine (HI.two (n:=nb) (co m) (co n) fun i hi j hj => HI.two (n:=nb) (co p) (co q) (v:=g0 i j)
    (f:=fun k l (r : Space×Space) => (bs i r.1*bs j r.1)*(bs k r.2*bs l r.2)/‖r.1-r.2‖) fun k hk l hl => ?_).cg (fun r => ?_) rfl
  --> i : ℕ;  hi : i < nb;  j : ℕ;  hj : j < nb;  k : ℕ;  hk : k < nb;  l : ℕ;  hl : l < nb
  --> ⊢ HI (fun r => bs i r.1 * bs j r.1 * (bs k r.2 * bs l r.2) / ‖r.1 - r.2‖) (g0 i j k l)
  · have p := add_pos (H.1 i hi) (H.1 j hj); have q := add_pos (H.1 k hk) (H.1 l hl)
    --> p : 0 < ex i + ex j;  q : 0 < ex k + ex l
    refine ((grep p q (cen (ex i) (cy i) (ex j) (cy j)) (cen (ex k) (cy k) (ex l) (cy l))).mul (exp (-red (ex i) (ex j)*(cy i-cy j)^2)*exp (-red (ex k) (ex l)*(cy k-cy l)^2))).cg (fun r => ?_) ?_
    --> r : Space × Space
    --> ⊢ … = rexp (-red (ex i) (ex j) * (cy i - cy j) ^ 2) * rexp (-red (ex k) (ex l) * (cy k - cy l) ^ 2) * (ga (ex i + ex j) (cen (ex i) (cy i) (ex j) (cy j)) r.1 * ga (ex k + ex l) (cen (ex k) (cy k) (ex l) (cy l)) r.2 / ‖r.1 - r.2‖)
    · simp only [bs,gaga p,gaga q]; /-> ⊢ … * … * (rexp (-red (ex k) (ex l) * (cy k - cy l) ^ 2) * …) / ‖r.1 - r.2‖ = rexp (-red (ex i) (ex j) * (cy i - cy j) ^ 2) * rexp (-red (ex k) (ex l) * (cy k - cy l) ^ 2) * (ga (ex i + ex j) (cen (ex i) (cy i) (ex j) (cy j)) r.1 * ga (ex k + ex l) (cen (ex k) (cy k) (ex l) (cy l)) r.2 / ‖r.1 - r.2‖) -/ ring
    --> ⊢ g0 i j k l = rexp (-red (ex i) (ex j) * (cy i - cy j) ^ 2) * rexp (-red (ex k) (ex l) * (cy k - cy l) ^ 2) * (√(π / (ex i + ex j)) ^ 3 * √(π / (ex k + ex l)) ^ 3 * pot (red (ex i + ex j) (ex k + ex l)) ((cen (ex i) (cy i) (ex j) (cy j) - cen (ex k) (cy k) (ex l) (cy l)) ^ 2))
    · simp only [g0,s0,ov]; /-> ⊢ … * √(π / (ex i + ex j)) ^ 3 * (… * √(π / (ex k + ex l)) ^ 3) * … = rexp (-red (ex i) (ex j) * (cy i - cy j) ^ 2) * rexp (-red (ex k) (ex l) * (cy k - cy l) ^ 2) * (√(π / (ex i + ex j)) ^ 3 * √(π / (ex k + ex l)) ^ 3 * pot (red (ex i + ex j) (ex k + ex l)) ((cen (ex i) (cy i) (ex j) (cy j) - cen (ex k) (cy k) (ex l) (cy l)) ^ 2)) -/ ring
  --> r : Space × Space
  --> ⊢ … = ∑ i ∈ range nb, ∑ j ∈ range nb, co m i * co n j * ∑ i_1 ∈ range nb, ∑ j_1 ∈ range nb, co p i_1 * co q j_1 * (bs i r.1 * bs j r.1 * (bs i_1 r.2 * bs j_1 r.2) / ‖r.1 - r.2‖)
  · simp only [orb,ssum]; simp only [sum_mul,sum_div]; simp only [mul_sum,sum_div]; congr! 4; /-> a✝³ : x✝³ ∈ range nb;  a✝² : x✝² ∈ range nb;  a✝¹ : x✝¹ ∈ range nb;  a✝ : x✝ ∈ range nb  ⊢ co m x✝³ * co n x✝² * (bs x✝³ r.1 * bs x✝² r.1) * (co p x✝¹ * co q x✝ * (bs x✝¹ r.2 * bs x✝ r.2)) / ‖r.1 - r.2‖ = co m x✝³ * co n x✝² * (co p x✝¹ * co q x✝ * (bs x✝³ r.1 * bs x✝² r.1 * (bs x✝¹ r.2 * bs x✝ r.2) / ‖r.1 - r.2‖)) -/ ring
end
lemma HI.one {f : Fin 6 → Space → ℝ} {a : Fin 6 → ℝ} (h : ∀ k, HI (f k) (a k)) (i : Fin 6) {g b} (hg : HI g b) :
    HI (fun x : X => g (x i)*∏ k : Fin 5, f (i.succAbove k) (x (i.succAbove k))) (∏ k, if k=i then b else a k) := by
  refine (HI.pi (f:=fun k => if k=i then g else f k) (fun k => by split_ifs; exacts [hg,h k])).cg (fun x => ?_) rfl
  --> x : Fin 6 → Space
  --> ⊢ g (x i) * ∏ k, f (i.succAbove k) (x (i.succAbove k)) = ∏ i_1, (if i_1 = i then g else f i_1) (x i_1)
  rw [Fin.prod_univ_succAbove _ i]; /-> ⊢ … = (if i = i then g else f i) (x i) * ∏ i_1, (if i.succAbove i_1 = i then g else f (i.succAbove i_1)) (x (i.succAbove i_1)) -/ simp
lemma HI.pair {f : Fin 6 → Space → ℝ} {a : Fin 6 → ℝ} (h : ∀ k, HI (f k) (a k)) {i j : Fin 6} (ne : j≠i) {b}
    (hg : HI (fun r : Space×Space => f i r.1*f j r.2/‖r.1-r.2‖) b) :
    HI (fun x : X => (∏ k, f k (x k))/‖x i-x j‖) (b*∏ k, if k=i ∨ k=j then 1 else a k) := by
  obtain ⟨j,rfl⟩ := Fin.exists_succAbove_eq ne
  --> j : Fin 5;  ne : i.succAbove j ≠ i
  --> hg : HI (fun r => f i r.1 * f (i.succAbove j) r.2 / ‖r.1 - r.2‖) b
  --> ⊢ HI (fun x => (∏ k, f k (x k)) / ‖x i - x (i.succAbove j)‖) (b * ∏ k, if k = i ∨ k = i.succAbove j then 1 else a k)
  have A := (hg.prod (HI.pi fun k => h (i.succAbove (j.succAbove k)))).comp (MeasurePreserving.symm _ volume_preserving_prodAssoc) (MeasurableEquiv.measurableEmbedding _)
  --> A : HI (fun x => f i (MeasurableEquiv.prodAssoc.symm x).1.1 * f (i.succAbove j) (MeasurableEquiv.prodAssoc.symm x).1.2 / ‖(MeasurableEquiv.prodAssoc.symm x).1.1 - (MeasurableEquiv.prodAssoc.symm x).1.2‖ * ∏ i_1, f (i.succAbove (j.succAbove i_1)) ((MeasurableEquiv.prodAssoc.symm x).2 i_1)) (b * ∏ i_1, a (i.succAbove (j.succAbove i_1)))
  have B := A.comp ((MeasurePreserving.id volume).prod (volume_preserving_piFinSuccAbove (fun _ => Space) j)) (MeasurableEmbedding.id.prodMap (MeasurableEquiv.measurableEmbedding _))
  refine (B.comp (volume_preserving_piFinSuccAbove (fun _ => Space) i) (MeasurableEquiv.measurableEmbedding _)).cg (fun x => ?_) ?_ <;>
    rw [Fin.prod_univ_succAbove _ i,Fin.prod_univ_succAbove _ j]
  --> x : Fin (5 + 1) → Space  ⊢ (long)
  · simp [MeasurableEquiv.prodAssoc,Fin.removeNth]; /-> ⊢ f i (x i) * (f (i.succAbove j) (x (i.succAbove j)) * ∏ i_1, f (i.succAbove (j.succAbove i_1)) (x (i.succAbove (j.succAbove i_1)))) / ‖x i - x (i.succAbove j)‖ = f i (x i) * f (i.succAbove j) (x (i.succAbove j)) / ‖x i - x (i.succAbove j)‖ * ∏ i_1, f (i.succAbove (j.succAbove i_1)) (x (i.succAbove (j.succAbove i_1))) -/ ring
  --> ⊢ b * ((if i = i ∨ i = i.succAbove j then 1 else a i) * ((if i.succAbove j = i ∨ i.succAbove j = i.succAbove j then 1 else a (i.succAbove j)) * ∏ i_1, if i.succAbove (j.succAbove i_1) = i ∨ i.succAbove (j.succAbove i_1) = i.succAbove j then 1 else a (i.succAbove (j.succAbove i_1)))) = b * ∏ i_1, a (i.succAbove (j.succAbove i_1))
  · simp
lemma VV_loc : LocallyIntegrable VV := by
  have s (_ : Fin 6) : HI (ga 1 0) _ := (g3 one_pos 1 0 0 (onY 0) 0).cg (fun r => by simp [ga]) rfl
  --> s : ∀ (x : Fin 6), HI (ga 1 0) ((1 + 0 / (2 * 1)) * √(π / 1) ^ 3)
  have n (i c) : Integrable fun x : X => (∏ k, ga 1 0 (x k))/‖x i-onY c‖ :=
    ((HI.one s i (gnuc one_pos 0 c)).cg (fun x => by rw [Fin.prod_univ_succAbove _ i]; ring) rfl).1
  have I := integrable_finsetSum univ fun (i : Fin 6) _ => (integrable_finsetSum (Iio i) fun j hj => (HI.pair s (mem_Iio.1 hj).ne (grep one_pos one_pos 0 0)).1).sub ((((n i 0).const_mul 4).add (n i 2.507)).add (n i (-2.507)))
  --> I : Integrable (fun a => ∑ i, ((fun a => ∑ i_1 < i, (∏ k, ga 1 0 (a k)) / ‖a i - a i_1‖) - (((fun x => 4 * ((∏ k, ga 1 0 (x k)) / ‖x i - onY 0‖)) + fun x => (∏ k, ga 1 0 (x k)) / ‖x i - onY 2.507‖) + fun x => (∏ k, ga 1 0 (x k)) / ‖x i - onY (-2.507)‖)) a) volume
  have p (x : X) : ∏ k, ga 1 0 (x k)≠0 := by unfold ga; /-> ⊢ ∏ k, rexp (-1 * ‖x k - onY 0‖ ^ 2) ≠ 0 -/ positivity
  have := I.locallyIntegrable.mul_continuous (g:=fun x : X => (∏ k, ga 1 0 (x k))⁻¹) (Continuous.inv₀ (by unfold ga; fun_prop) p)
  --> this : LocallyIntegrable (fun x => (∑ i, ((fun a => ∑ i_1 < i, (∏ k, ga 1 0 (a k)) / ‖a i - a i_1‖) - (((fun x => 4 * ((∏ k, ga 1 0 (x k)) / ‖x i - onY 0‖)) + fun x => (∏ k, ga 1 0 (x k)) / ‖x i - onY 2.507‖) + fun x => (∏ k, ga 1 0 (x k)) / ‖x i - onY (-2.507)‖)) x) * (∏ k, ga 1 0 (x k))⁻¹) volume
  convert this with x
  --> x : Fin 6 → Space
  --> ⊢ VV x = (∑ i, ((fun a => ∑ i_1 < i, (∏ k, ga 1 0 (a k)) / ‖a i - a i_1‖) - (((fun x => 4 * ((∏ k, ga 1 0 (x k)) / ‖x i - onY 0‖)) + fun x => (∏ k, ga 1 0 (x k)) / ‖x i - onY 2.507‖) + fun x => (∏ k, ga 1 0 (x k)) / ‖x i - onY (-2.507)‖)) x) * (∏ k, ga 1 0 (x k))⁻¹
  rw [eq_mul_inv_iff_mul_eq₀ (p x),VV_eq,sum_mul]; congr! 1 with i
  --> i : Fin 6;  a✝ : i ∈ univ
  --> ⊢ (∑ j < i, 1 / ‖x i - x j‖ - (4 / ‖x i - onY 0‖ + 1 / ‖x i - onY 2.507‖ + 1 / ‖x i - onY (-2.507)‖)) * ∏ k, ga 1 0 (x k) = …
  simp only [sub_mul,sum_mul,Pi.sub_apply,Pi.add_apply,one_div_mul_eq_div]; /-> ⊢ ∑ x_1 < i, (∏ k, ga 1 0 (x k)) / ‖x i - x x_1‖ - … * ∏ k, ga 1 0 (x k) = ∑ i_1 < i, (∏ k, ga 1 0 (x k)) / ‖x i - x i_1‖ - (… + … + …) -/ ring
def pr (a : ℕ) (x : X) := ∏ k : Fin 6, orb (oc a k) (x k)
def Psi (x : X) := ∑ a∈range 36, sg a*pr a x
lemma Psi_s : ContDiff ℝ ∞ Psi := by unfold Psi pr orb bs; /-> ⊢ ContDiff ℝ ∞ fun x => ∑ a ∈ range 36, sg a * ∏ k, ∑ i ∈ range nb, co (oc a ↑k) i * ga (ex i) (cy i) (x k) -/ fun_prop
lemma Psi_p : Pauli 3 Psi := by
  intro i j a b x
  --> i j : Fin 6;  a : i ≠ j;  b : ↑i < 3 ↔ ↑j < 3;  x : Fin 6 → Space
  --> ⊢ Psi (x ∘ ⇑(Equiv.swap i j)) = -Psi x
  simp only [Psi,pr,sum_range_succ,Fin.prod_univ_six]; simp [oc,sg]
  fin_cases i <;> fin_cases j <;> simp at a b <;> simp [Equiv.swap_apply_def] <;> ring
lemma Psi_d (x i k) : fderiv ℝ Psi x (dir i k)=∑ a∈range 36, sg a*(dorb (oc a i) k (x i)*∏ j : Fin 5, orb (oc a (i.succAbove j)) (x (i.succAbove j))) := by
  refine (sline Psi_s x _).unique (HasDerivAt.fun_sum fun a _ => HasDerivAt.const_mul _ ?_)
  --> a : ℕ;  x✝ : a ∈ range 36  ⊢ HasDerivAt (fun t => pr a (x + t • dir i k)) … 0
  simp only [pr,Fin.prod_univ_succAbove _ i]; simp [dir]
  --> ⊢ HasDerivAt (fun t => orb (oc a ↑i) (x i + t • ee k) * ∏ x_1, orb (oc a ↑(i.succAbove x_1)) (x (i.succAbove x_1))) (dorb (oc a ↑i) k (x i) * ∏ x_1, orb (oc a ↑(i.succAbove x_1)) (x (i.succAbove x_1))) 0
  exact (HasDerivAt.fun_sum fun j _ => (ga_d _ _ _ _).const_mul _).mul_const _
lemma trial (H : Facts) : ∃ S T V, HI (fun x => Psi x^2) S ∧ HI (kin Psi) T ∧ HI (fun x => VV x*Psi x^2) V ∧ 0<S ∧ (T+V)/S≤ -19.1622 := by
  have s (a b : ℕ) (k : Fin 6) := oS H (oc a k) (oc b k)
  --> s : ∀ (a b : ℕ) (k : Fin 6), HI (fun r => orb (oc a ↑k) r * orb (oc b ↑k) r) (Numerics.s1 (oc a ↑k) (oc b ↑k))
  refine ⟨_,_,_,?_,?_,?_,H.2.1⟩
  --> ⊢ HI (fun x => Psi x ^ 2) tot_s
  · simp only [sq,Psi,ssum,pr,←prod_mul_distrib]; refine HI.two _ _ fun a _ b _ => ?_
    --> a : ℕ;  x✝¹ : a < 36;  b : ℕ;  x✝ : b < 36
    --> ⊢ HI (fun x => ∏ x_1, orb (oc a ↑x_1) (x x_1) * orb (oc b ↑x_1) (x x_1)) (∏ k ∈ range 6, Numerics.s1 (oc a k) (oc b k))
    rw [Finset.prod_range]; /-> ⊢ HI (fun x => ∏ x_1, orb (oc a ↑x_1) (x x_1) * orb (oc b ↑x_1) (x x_1)) (∏ i, Numerics.s1 (oc a ↑i) (oc b ↑i)) -/ exact HI.pi (s a b)
  --> ⊢ HI (kin Psi) (∑ i ∈ range 6, tot_t i / 2)
  · rw [Finset.sum_range]; refine HI.sum fun i _ => ?_
    --> i : Fin 6;  x✝ : i ∈ univ  ⊢ HI (fun x => ∑ k, (fderiv ℝ Psi x) (dir i k) ^ 2 / 2) (tot_t ↑i / 2)
    simp only [←sum_div,sq,Psi_d,ssum,s3w]
    --> ⊢ HI (fun x => (∑ i_1 ∈ range 36, ∑ j ∈ range 36, sg i_1 * sg j * ∑ k, (dorb (oc i_1 ↑i) k (x i) * ∏ j, orb (oc i_1 ↑(i.succAbove j)) (x (i.succAbove j))) * (dorb (oc j ↑i) k (x i) * ∏ j_1, orb (oc j ↑(i.succAbove j_1)) (x (i.succAbove j_1)))) / 2) (tot_t ↑i / 2)
    refine (HI.two _ _ fun a _ b _ => (HI.one (s a b) i (oT H (oc a i) (oc b i))).cg (fun x => ?_) ?_).div 2
    --> a : ℕ;  x✝¹ : a < 36;  b : ℕ;  x✝ : b < 36;  x : Fin 6 → Space
    --> ⊢ ∑ k, (dorb (oc a ↑i) k (x i) * ∏ j, orb (oc a ↑(i.succAbove j)) (x (i.succAbove j))) * (dorb (oc b ↑i) k (x i) * ∏ j, orb (oc b ↑(i.succAbove j)) (x (i.succAbove j))) = (∑ k, dorb (oc a ↑i) k (x i) * dorb (oc b ↑i) k (x i)) * ∏ k, orb (oc a ↑(i.succAbove k)) (x (i.succAbove k)) * orb (oc b ↑(i.succAbove k)) (x (i.succAbove k))
    · simp only [prod_mul_distrib,Fin.sum_univ_three]; ring
    --> a : ℕ;  x✝¹ : a < 36;  b : ℕ;  x✝ : b < 36
    --> ⊢ (∏ k ∈ range 6, if k = ↑i then t1 (oc a ↑i) (oc b ↑i) else Numerics.s1 (oc a k) (oc b k)) = ∏ k, if k = i then t1 (oc a ↑i) (oc b ↑i) else Numerics.s1 (oc a ↑k) (oc b ↑k)
    · simp only [Finset.prod_range,Fin.val_inj]
  --> ⊢ HI (fun x => VV x * Psi x ^ 2) (∑ i ∈ range 6, ((∑ j ∈ range 6, if j < i then tot_g i j else 0) - tot_w i))
  · rw [Finset.sum_range]; simp only [VV_eq,sum_mul,sub_mul]; refine HI.sum fun i _ => HI.sub ?_ ?_
    --> i : Fin 6;  x✝ : i ∈ univ
    --> ⊢ HI (fun x => ∑ i_1 < i, 1 / ‖x i - x i_1‖ * Psi x ^ 2) (∑ j ∈ range 6, if j < ↑i then tot_g (↑i) j else 0)
    · rw [Finset.sum_range,←sum_filter,show ({j : Fin 6 | j.val< i.val} : Finset _)=Iio i by ext; /-> ⊢ a✝ ∈ {j | ↑j < ↑i} ↔ a✝ ∈ Iio i -/ simp]
      --> ⊢ HI (fun x => ∑ i_1 < i, 1 / ‖x i - x i_1‖ * Psi x ^ 2) (∑ a < i, tot_g ↑i ↑a)
      refine HI.sum fun j hj => ?_
      --> j : Fin 6;  hj : j ∈ Iio i  ⊢ HI (fun x => 1 / ‖x i - x j‖ * Psi x ^ 2) (tot_g ↑i ↑j)
      refine (HI.two (n:=36) sg sg fun a _ b _ => HI.pair (s a b) (mem_Iio.1 hj).ne (oG H _ _ _ _)).cg (fun x => ?_) ?_
      --> x : Fin 6 → Space
      --> ⊢ 1 / ‖x i - x j‖ * Psi x ^ 2 = ∑ i_1 ∈ range 36, ∑ j_1 ∈ range 36, sg i_1 * sg j_1 * ((∏ k, orb (oc i_1 ↑k) (x k) * orb (oc j_1 ↑k) (x k)) / ‖x i - x j‖)
      · simp only [sq,Psi,ssum,one_div_mul_eq_div]; /-> ⊢ (∑ i ∈ range 36, ∑ j ∈ range 36, sg i * sg j * (pr i x * pr j x)) / ‖x i - x j‖ = … -/ simp only [sum_div,pr,prod_mul_distrib,mul_div_assoc]
      --> ⊢ tot_g ↑i ↑j = ∑ i_1 ∈ range 36, ∑ j_1 ∈ range 36, sg i_1 * sg j_1 * (g1 (oc i_1 ↑i) (oc j_1 ↑i) (oc i_1 ↑j) (oc j_1 ↑j) * ∏ k, if k = i ∨ k = j then 1 else Numerics.s1 (oc i_1 ↑k) (oc j_1 ↑k))
      · simp only [tot_g,Finset.prod_range,Fin.val_inj]
    --> i : Fin 6;  x✝ : i ∈ univ
    --> ⊢ HI (fun x => (4 / ‖x i - onY 0‖ + 1 / ‖x i - onY 2.507‖ + 1 / ‖x i - onY (-2.507)‖) * Psi x ^ 2) (tot_w ↑i)
    · refine (HI.two (n:=36) sg sg fun a _ b _ => HI.one (s a b) i (oW H (oc a i) (oc b i))).cg (fun x => ?_) ?_
      --> x : Fin 6 → Space
      --> ⊢ … = ∑ i_1 ∈ range 36, ∑ j ∈ range 36, sg i_1 * sg j * (nuc (x i) * (orb (oc i_1 ↑i) (x i) * orb (oc j ↑i) (x i)) * ∏ k, orb (oc i_1 ↑(i.succAbove k)) (x (i.succAbove k)) * orb (oc j ↑(i.succAbove k)) (x (i.succAbove k)))
      · simp only [sq,Psi,ssum]; simp only [mul_sum,pr,nuc,prod_mul_distrib,Fin.prod_univ_succAbove _ i]
        exact sum_congr rfl fun _ _ => sum_congr rfl fun _ _ => by ring
      --> ⊢ tot_w ↑i = ∑ i_1 ∈ range 36, ∑ j ∈ range 36, sg i_1 * sg j * ∏ k, if k = i then w1 (oc i_1 ↑i) (oc j ↑i) else Numerics.s1 (oc i_1 ↑k) (oc j ↑k)
      · simp only [tot_w,Finset.prod_range,Fin.val_inj]
lemma var_trial (H : Facts) {E : ℝ} (h : ∀ ψ, RAdm ψ → E*∫ x, ψ x^2 ≤ en ψ) : E≤ -19.1622 := by
  obtain ⟨S,T,V,hS,hT,hV,S0,l⟩ := trial H
  --> S T V : ℝ;  hS : HI (fun x => Psi x ^ 2) S;  hT : HI (kin Psi) T
  --> hV : HI (fun x => VV x * Psi x ^ 2) V;  S0 : 0 < S;  l : (T + V) / S ≤ -19.1622
  refine le_trans ((le_div_iff₀ S0).2 ?_) l
  --> ⊢ E * S ≤ T + V
  let b : ContDiffBump (0:Space) := ⟨1,2,one_pos,one_lt_two⟩
  let χ := fun x : X => ∏ i, b (x i)
  have sχ : ContDiff ℝ ∞ χ := contDiff_prod fun i _ => b.contDiff.comp (by fun_prop)
  have cχ : HasCompactSupport χ := .intro (isCompact_univ_pi fun _ => b.hasCompactSupport) fun x hx => by
    --> x : Fin 6 → Space;  hx : x ∉ Set.univ.pi fun x => tsupport ↑b  ⊢ χ x = 0
    simp only [Set.mem_univ_pi,not_forall] at hx
    --> hx : ∃ x_1, x x_1 ∉ tsupport ↑b
    obtain ⟨i,hi⟩ := hx; /-> i : Fin 6;  hi : x i ∉ tsupport ↑b -/ exact prod_eq_zero (mem_univ i) (image_eq_zero_of_notMem_tsupport hi)
  have χ0 : χ 0=1 := prod_eq_one fun i _ => b.one_of_mem_closedBall (by simp [b])
  have χ1 (x) : χ x^2≤1 := pow_le_one₀ (prod_nonneg fun _ _ => b.nonneg) (prod_le_one (fun _ _ => b.nonneg) fun _ _ => b.le_one)
  have sy (i j x) : χ (x∘Equiv.swap i j)=χ x := Equiv.prod_comp _ fun i => b (x i)
  clear_value χ
  have := sχ.continuous; have := scont sχ; have := Psi_s.continuous; have := scont Psi_s; have := Psi_s
  --> this✝³ : Continuous χ;  this✝² : Continuous (fderiv ℝ χ);  this✝¹ : Continuous Psi
  --> this✝ : Continuous (fderiv ℝ Psi);  this : ContDiff ℝ ∞ Psi
  obtain ⟨C,hC⟩ := (cχ.fderiv ℝ).exists_bound_of_continuous (scont sχ)
  --> C : ℝ;  hC : ∀ (x : Fin 6 → Space), ‖fderiv ℝ χ x‖ ≤ C
  have ad (e : ℝ) (he : 0<e) : RAdm fun x => χ (e•x)*Psi x := ⟨by fun_prop,(cχ.comp_smul he.ne').mul_right,fun i j a b x => by
    --> e : ℝ;  he : 0 < e;  i j : Fin 6;  a : i ≠ j;  b : ↑i < 3 ↔ ↑j < 3;  x : Fin 6 → Space
    --> ⊢ (fun x => χ (e • x) * Psi x) (x ∘ ⇑(Equiv.swap i j)) = -(fun x => χ (e • x) * Psi x) x
    simp only [Psi_p i j a b,←sy i j (e•x),mul_neg]; /-> ⊢ -(χ (e • x ∘ ⇑(Equiv.swap i j)) * Psi x) = -(χ ((e • x) ∘ ⇑(Equiv.swap i j)) * Psi x) -/ rfl⟩
  have dd (e : ℝ) (x v : X) : fderiv ℝ (fun x => χ (e•x)*Psi x) x v=e*fderiv ℝ χ (e•x) v*Psi x+χ (e•x)*fderiv ℝ Psi x v := by
    rw [fderiv_fun_mul (sdiff' (by fun_prop) _) (sdiff' Psi_s _),fderiv_comp_smul]; simp; /-> ⊢ χ (e • x) * (fderiv ℝ Psi x) v + Psi x * (e * (fderiv ℝ χ (e • x)) v) = … -/ ring
  have A : ContinuousAt (fun e : ℝ => ∫ x, (χ (e•x)*Psi x)^2) 0 := continuousAt_of_dominated
    (.of_forall fun e => Continuous.aestronglyMeasurable (by fun_prop)) (.of_forall fun e => ae_of_all _ fun x => by
      --> e : ℝ;  x : Fin 6 → Space  ⊢ ‖(χ (e • x) * Psi x) ^ 2‖ ≤ Psi x ^ 2
      rw [norm_of_nonneg (sq_nonneg _),mul_pow]; grw [χ1,one_mul]) hS.1 (ae_of_all _ fun x => by fun_prop)
  have B : ContinuousAt (fun e : ℝ => en fun x => χ (e•x)*Psi x) 0 := by
    simp only [en,kin,dd]
    --> ⊢ ContinuousAt (fun e => ∫ (x : Fin 6 → Space), ∑ x_1, ∑ x_2, (e * (fderiv ℝ χ (e • x)) (dir x_1 x_2) * Psi x + χ (e • x) * (fderiv ℝ Psi x) (dir x_1 x_2)) ^ 2 / 2 + VV x * (χ (e • x) * Psi x) ^ 2) 0
    refine continuousAt_of_dominated (bound:=fun x => (∑ i, ∑ k, (C^2*Psi x^2+2*(fderiv ℝ Psi x (dir i k)^2/2)))+‖VV x*Psi x^2‖)
      (.of_forall fun e => (Continuous.aestronglyMeasurable (by fun_prop)).add (VV_loc.aestronglyMeasurable.mul (Continuous.aestronglyMeasurable (by fun_prop)))) ?_ ?_ (ae_of_all _ fun x => by fun_prop)
    --> ⊢ ∀ᶠ (x : ℝ) in 𝓝 0, ∀ᵐ (a : Fin 6 → Space), ‖∑ x_1, ∑ x_2, (x * (fderiv ℝ χ (x • a)) (dir x_1 x_2) * Psi a + χ (x • a) * (fderiv ℝ Psi a) (dir x_1 x_2)) ^ 2 / 2 + VV a * (χ (x • a) * Psi a) ^ 2‖ ≤ ∑ i, ∑ k, (C ^ 2 * Psi a ^ 2 + 2 * ((fderiv ℝ Psi a) (dir i k) ^ 2 / 2)) + ‖VV a * Psi a ^ 2‖
    · filter_upwards [ContinuousAt.eventually_lt (f:=fun e : ℝ => e^2) (x₀:=0) (by fun_prop) (continuousAt_const (y:=1)) (by simp)] with e he
      --> e : ℝ;  he : e ^ 2 < 1
      --> ⊢ ∀ᵐ (a : Fin 6 → Space), ‖∑ x, ∑ x_1, (e * (fderiv ℝ χ (e • a)) (dir x x_1) * Psi a + χ (e • a) * (fderiv ℝ Psi a) (dir x x_1)) ^ 2 / 2 + VV a * (χ (e • a) * Psi a) ^ 2‖ ≤ …
      refine ae_of_all _ fun x => norm_add_le_of_le ?_ ?_
      --> x : Fin 6 → Space
      --> ⊢ ‖∑ x_1, ∑ x_2, (e * (fderiv ℝ χ (e • x)) (dir x_1 x_2) * Psi x + χ (e • x) * (fderiv ℝ Psi x) (dir x_1 x_2)) ^ 2 / 2‖ ≤ ∑ i, ∑ k, (C ^ 2 * Psi x ^ 2 + 2 * ((fderiv ℝ Psi x) (dir i k) ^ 2 / 2))
      · rw [norm_of_nonneg (by positivity)]; refine sum_le_sum fun i _ => sum_le_sum fun k _ => ?_
        --> i : Fin 6;  x✝¹ : i ∈ univ;  k : Fin 3;  x✝ : k ∈ univ
        --> ⊢ (e * (fderiv ℝ χ (e • x)) (dir i k) * Psi x + χ (e • x) * (fderiv ℝ Psi x) (dir i k)) ^ 2 / 2 ≤ C ^ 2 * Psi x ^ 2 + …
        have t := (fderiv ℝ χ (e•x)).le_of_opNorm_le (hC _) (dir i k)
        --> t : ‖(fderiv ℝ χ (e • x)) (dir i k)‖ ≤ C * ‖dir i k‖
        simp [dir,Pi.norm_single,ee] at t
        --> t : |(fderiv ℝ χ (e • x)) (Pi.single i (EuclideanSpace.single k 1))| ≤ C
        have : fderiv ℝ χ (e•x) (dir i k)^2≤C^2 := by rw [←sq_abs]; /-> ⊢ |(fderiv ℝ χ (e • x)) (dir i k)| ^ 2 ≤ C ^ 2 -/ gcongr
        grw [add_sq_le]; simp only [mul_pow]; grw [he,χ1,this]; /-> ⊢ 2 * (1 * C ^ 2 * Psi x ^ 2 + 1 * (fderiv ℝ Psi x) (dir i k) ^ 2) / 2 ≤ … -/ linarith
      --> x : Fin 6 → Space  ⊢ ‖VV x * (χ (e • x) * Psi x) ^ 2‖ ≤ ‖VV x * Psi x ^ 2‖
      · simp only [mul_pow,norm_mul,norm_of_nonneg (sq_nonneg _)]; /-> ⊢ ‖VV x‖ * (χ (e • x) ^ 2 * Psi x ^ 2) ≤ ‖VV x‖ * Psi x ^ 2 -/ grw [χ1,one_mul]
    --> ⊢ Integrable (fun x => ∑ i, ∑ k, (C ^ 2 * Psi x ^ 2 + 2 * ((fderiv ℝ Psi x) (dir i k) ^ 2 / 2)) + ‖VV x * Psi x ^ 2‖) volume
    · simp only [sum_add_distrib,←mul_sum]
      --> ⊢ Integrable (fun x => C ^ 2 * ∑ i, ∑ i, Psi x ^ 2 + 2 * ∑ i, ∑ i_1, (fderiv ℝ Psi x) (dir i i_1) ^ 2 / 2 + ‖VV x * Psi x ^ 2‖) volume
      exact (((hS.1.const_mul (18*C^2)).add (hT.1.const_mul 2)).add hV.1.norm).congr (ae_of_all _ fun x => by simp [kin]; /-> x : Fin 6 → Space  ⊢ 18 * C ^ 2 * Psi x ^ 2 = C ^ 2 * (6 * (3 * Psi x ^ 2)) -/ ring)
  have := le_of_tendsto_of_tendsto ((A.tendsto.const_mul E).mono_left (nhdsWithin_le_nhds (s:=Set.Ioi 0))) (B.mono_left nhdsWithin_le_nhds) (eventually_nhdsWithin_of_forall fun e he => h _ (ad e he))
  --> this : E * ∫ (x : Fin 6 → Space), (χ (0 • x) * Psi x) ^ 2 ≤ (fun e => en fun x => χ (e • x) * Psi x) 0
  simpa only [zero_smul,χ0,one_mul,hS.2,en,(hT.add hV).2] using this
end
end
end
section
open MeasureTheory Filter Topology
open scoped ContDiff
noncomputable section
section
open Real Numerics Finset
lemma dd0 (q) : 0<dd q := by unfold dd; /-> ⊢ 0 < 1 + 0.1216 * q + 0.1257 * q ^ 2 + 984e-4 * q ^ 6 -/ nlinarith [sq_nonneg (q+1),sq_nonneg (q^3),sq_nonneg q]
section
variable (H : Facts)
include H
lemma kcb {i} (h : i∈range 7) : 0≤ kc i ∧ 0<kb i := by have := H.2.2.1 i (mem_range.1 h); /-> this : 0 ≤ kc i ∧ 2e-6 ≤ kb i -/ exact ⟨this.1,by linarith⟩
lemma mm_a {a b} (h : 0≤ a) (l : a≤ b) : mm b≤ mm a ∧ mq b≤ mq a := by
  constructor <;> refine sum_le_sum fun i hi => ?_ <;> obtain ⟨_,_⟩ := kcb H hi <;> gcongr
lemma mm_b {s} (h : 0≤ s) : 0≤ mq s ∧ mq s≤ mm s ∧ mm s≤1 ∧ s*mm s≤500000 := by
  refine ⟨sum_nonneg fun i hi => ?_,sum_le_sum fun i hi => ?_,(mm_a H le_rfl h).1.trans (by simpa [mm] using H.2.2.2.1),?_⟩
  --> i : ℕ;  hi : i ∈ range 7  ⊢ 0 ≤ kc i / (1 + kb i * s) ^ 2
  · obtain ⟨_,_⟩ := kcb H hi; /-> left✝ : 0 ≤ kc i;  right✝ : 0 < kb i -/ positivity
  --> i : ℕ;  hi : i ∈ range 7  ⊢ kc i / (1 + kb i * s) ^ 2 ≤ kc i / (1 + kb i * s)
  · obtain ⟨_,_⟩ := kcb H hi; gcongr; /-> left✝ : 0 ≤ kc i;  right✝ : 0 < kb i  ⊢ 1 + kb i * s ≤ (1 + kb i * s) ^ 2 -/ exact le_self_pow₀ (by simp; positivity) (by simp)
  --> ⊢ s * mm s ≤ 500000
  · refine le_trans ?_ (mul_le_of_le_one_right (by norm_num) H.2.2.2.1)
    --> ⊢ s * mm s ≤ 500000 * ∑ i ∈ range 7, kc i
    simp only [mm,mul_sum]; refine sum_le_sum fun i hi => ?_
    --> i : ℕ;  hi : i ∈ range 7  ⊢ s * (kc i / (1 + kb i * s)) ≤ 500000 * kc i
    obtain ⟨c,_⟩ := kcb H hi; have := (H.2.2.1 i (mem_range.1 hi)).2
    --> c : 0 ≤ kc i;  right✝ : 0 < kb i;  this : 2e-6 ≤ kb i
    rw [←mul_div_assoc,div_le_iff₀ (by positivity)]; /-> ⊢ s * kc i ≤ 500000 * kc i * (1 + kb i * s) -/ nlinarith [mul_nonneg c h]
omit H in lemma grid0 (i) : 0≤ grid i := by simp [grid]; /-> ⊢ 0 ≤ ↑i / 50000 -/ positivity
lemma run_b (i : ℕ) {r : ℝ} (h : 0≤ r) (l : r≤ grid (i+1)) : cost (r^2) (r^2)≤ run i := by
  have k (i) (a : grid i≤ r) (b : r≤ grid (i+1)) : cost (r^2) (r^2)≤ run i := by
    rw [run]; apply le_max_of_le_left
    --> ⊢ cost (r ^ 2) (r ^ 2) ≤ cost (grid i ^ 2) (grid (i + 1) ^ 2)
    obtain ⟨a1,a2⟩ := mm_a H (sq_nonneg _) (pow_le_pow_left₀ (grid0 i) a 2)
    --> a1 : mm (r ^ 2) ≤ mm (grid i ^ 2);  a2 : mq (r ^ 2) ≤ mq (grid i ^ 2)
    obtain ⟨b1,b2⟩ := mm_a H (sq_nonneg _) (pow_le_pow_left₀ h b 2)
    --> b1 : mm (grid (i + 1) ^ 2) ≤ mm (r ^ 2);  b2 : mq (grid (i + 1) ^ 2) ≤ mq (r ^ 2)
    obtain ⟨_,_,_,_⟩ := mm_b H (sq_nonneg r)
    --> left✝² : 0 ≤ mq (r ^ 2);  left✝¹ : mq (r ^ 2) ≤ mm (r ^ 2);  left✝ : mm (r ^ 2) ≤ 1
    --> right✝ : r ^ 2 * mm (r ^ 2) ≤ 500000
    unfold cost; /-> ⊢ 1.26636 * (1 + mm (r ^ 2) - 2 * mq (r ^ 2)) ^ 2 + 17e-4 * r ^ 2 * (mm (r ^ 2) * (2 - mm (r ^ 2))) ^ 2 ≤ 1.26636 * (1 + mm (grid i ^ 2) - 2 * mq (grid (i + 1) ^ 2)) ^ 2 + 17e-4 * grid (i + 1) ^ 2 * (mm (grid i ^ 2) * (2 - mm (grid (i + 1) ^ 2))) ^ 2 -/ gcongr <;> first | linarith | apply mul_nonneg <;> linarith
  induction i with
  --> l : r ≤ grid (0 + 1)  ⊢ cost (r ^ 2) (r ^ 2) ≤ run 0
  | zero => exact k 0 (by simpa [grid]) l
  | succ i ih =>
    --> ih : r ≤ grid (i + 1) → cost (r ^ 2) (r ^ 2) ≤ run i;  l : r ≤ grid (i + 1 + 1)
    --> ⊢ cost (r ^ 2) (r ^ 2) ≤ run (i + 1)
    rcases le_total r (grid (i+1)) with a|a
    --> a : r ≤ grid (i + 1)
    · rw [run]; /-> ⊢ cost (r ^ 2) (r ^ 2) ≤ max (cost (grid (i + 1) ^ 2) (grid (i + 1 + 1) ^ 2)) (if i + 1 = 0 then 0 else run (i + 1 - 1)) -/ exact le_max_of_le_right (by simpa using ih a)
    --> a : grid (i + 1) ≤ r
    · exact k _ a l
lemma cost_b {r : ℝ} (h : 0≤ r) : cost (r^2) (r^2)≤1.3208 := by
  obtain ⟨g,m⟩ := H.2.2.2.2.2.1
  --> g : 1000000 ≤ grid 700000;  m : run 699999 ≤ 1.3208
  rcases le_total r 1000000 with a|a
  --> a : r ≤ 1000000
  · exact (run_b H 699999 h (a.trans g)).trans m
  --> a : 1000000 ≤ r
  obtain ⟨a0,a1,a2,a3⟩ := mm_b H (sq_nonneg r)
  --> a0 : 0 ≤ mq (r ^ 2);  a1 : mq (r ^ 2) ≤ mm (r ^ 2);  a2 : mm (r ^ 2) ≤ 1
  --> a3 : r ^ 2 * mm (r ^ 2) ≤ 500000
  have b : 1000000^2≤ r^2 := by gcongr
  have c := a0.trans a1
  --> c : 0 ≤ mm (r ^ 2)
  have d : mm (r^2)≤1/2000000 := by nlinarith
  calc _ = 1.26636*(1+mm (r^2)-2*mq (r^2))^2+0.0017*(r^2*mm (r^2))*mm (r^2)*(2-mm (r^2))^2 := by unfold cost; /-> ⊢ … + 17e-4 * r ^ 2 * (mm (r ^ 2) * (2 - mm (r ^ 2))) ^ 2 = 1.26636 * (1 + mm (r ^ 2) - 2 * mq (r ^ 2)) ^ 2 + … -/ ring
    _ ≤ 1.26636*(1+1/2000000-2*0)^2+0.0017*500000*(1/2000000)*(2-0)^2 := by gcongr <;> linarith
    _ ≤ _ := by norm_num
lemma cost_loc {r q : ℝ} (h : 0≤ r) (l : r≤ q) : cost (r^2) (r^2)≤1.321+0.2021*loc q q := by
  have q0 := h.trans l
  --> q0 : 0 ≤ q
  rcases lt_or_ge q 1000000 with a|a
  --> a : q < 1000000
  · have k (n) (h : q<grid n) : ∃ i<n, grid i≤ q ∧ q≤ grid (i+1) := by
      induction n with
      --> h : q < grid 0  ⊢ ∃ i < 0, grid i ≤ q ∧ q ≤ grid (i + 1)
      | zero => simp [grid] at h; /-> h : q < 0 -/ linarith
      | succ n ih =>
        --> ih : q < grid n → ∃ i < n, grid i ≤ q ∧ q ≤ grid (i + 1);  h : q < grid (n + 1)
        --> ⊢ ∃ i < n + 1, grid i ≤ q ∧ q ≤ grid (i + 1)
        rcases lt_or_ge q (grid n) with a|a
        --> a : q < grid n
        · obtain ⟨i,a,b⟩ := ih a; /-> i : ℕ;  a : i < n;  b : grid i ≤ q ∧ q ≤ grid (i + 1) -/ exact ⟨i,by omega,b⟩
        --> a : grid n ≤ q
        · exact ⟨n,by omega,a,h.le⟩
    obtain ⟨i,hi,a,b⟩ := k _ (a.trans_le H.2.2.2.2.2.1.1)
    --> i : ℕ;  hi : i < 700000;  a : grid i ≤ q;  b : q ≤ grid (i + 1)
    have g := H.2.2.2.2.1 i hi; have := run_b H i h (l.trans b)
    --> g : gap i ≤ 1.321;  this : cost (r ^ 2) (r ^ 2) ≤ run i
    have := grid0 i; have := grid0 (i+1)
    --> this✝ : 0 ≤ grid i;  this : 0 ≤ grid (i + 1)
    have : loc (grid i) (grid (i+1))≤ loc q q := by unfold loc scr dd gg ph; gcongr
    unfold gap at g; /-> g : run i - 0.2021 * loc (grid i) (grid (i + 1)) ≤ 1.321 -/ linarith
  --> a : 1000000 ≤ q
  have := cost_b H h
  --> this : cost (r ^ 2) (r ^ 2) ≤ 1.3208
  have d := dd0 q
  --> d : 0 < dd q
  obtain ⟨u,u0,rfl⟩ : ∃ u≥0, q=1000000+u := ⟨q-1000000,by linarith,by ring⟩
  --> ⊢ cost (r ^ 2) (r ^ 2) ≤ 1.321 + 0.2021 * loc (1000000 + u) (1000000 + u)
  generalize hq : 1000000+u=q at *
  --> hq : 1000000 + u = q;  l : r ≤ q;  q0 : 0 ≤ q;  a : 1000000 ≤ q;  d : 0 < dd q
  --> ⊢ cost (r ^ 2) (r ^ 2) ≤ 1.321 + 0.2021 * loc q q
  have h1 : 4*(0.1216+0.1257*q+0.0984*q^5)/dd q≤1/100000 := by
    rw [div_le_iff₀ d,←sub_nonneg,←hq,dd]; ring_nf; /-> ⊢ 0 ≤ 59040000000000000000000075420072961 / 100000 + u * (61500000000000000000000031425019 / 15625000) + u ^ 2 * (10824000000000000000000001257 / 1000000000) + u ^ 3 * 15744000000000 + u ^ 4 * 12792000 + u ^ 5 * (3444 / 625) + u ^ 6 * (123 / 125000000) -/ positivity
  have h2 : 2*(0.1216+0.2514*q+0.5904*q^5)/dd q^2≤1/100000 := by
    rw [div_le_iff₀ (by positivity),←sub_nonneg,←hq,dd]; ring_nf; positivity
  have m : 100000≤ max (q-2.507) (2.507-q) := le_max_of_le_left (by linarith)
  have h3 : (4/dd q+gg (max (q-2.507) (2.507-q)))^2≤(4/dd 1000000+gg 100000)^2 := by unfold dd gg; /-> ⊢ (4 / (1 + 0.1216 * q + 0.1257 * q ^ 2 + 984e-4 * q ^ 6) + max 0 (1 - max (q - 2.507) (2.507 - q) / 1.915) ^ 2) ^ 2 ≤ (4 / (1 + 0.1216 * 1000000 + 0.1257 * 1000000 ^ 2 + 984e-4 * 1000000 ^ 6) + max 0 (1 - 100000 / 1.915) ^ 2) ^ 2 -/ gcongr
  have h4 : ph (max (q-2.507) (2.507-q))≤ ph 100000 := by unfold ph; /-> ⊢ 1 / max (max (q - 2.507) (2.507 - q)) 1.915 + 2 / 1.915 * max 0 (1 - max (q - 2.507) (2.507 - q) / 1.915) ≤ 1 / max 100000 1.915 + 2 / 1.915 * max 0 (1 - 100000 / 1.915) -/ gcongr
  have h5 : 1/max q 2.507≤1/1000000 := by gcongr; /-> ⊢ 1000000 ≤ max q 2.507 -/ exact le_max_of_le_left a
  have h6 : 0.92*(0+0+0-3.3856/(1000000+0.92)^4)≤ scr q q := by unfold scr; /-> ⊢ … ≤ 0.92 * (2.346 / (q + 0.92) + 0.5944 / (q + 0.92) ^ 2 + 3.68 / (q + 0.92) ^ 3 - 3.3856 / (q + 0.92) ^ 4) -/ gcongr <;> positivity
  replace h3 := h3.trans (show _≤1/100000 by norm_num [dd,gg])
  --> h3 : (4 / dd q + gg (max (q - 2.507) (2.507 - q))) ^ 2 ≤ 1 / 100000
  replace h4 := h4.trans (show _≤1/100000 by norm_num [ph])
  --> h4 : ph (max (q - 2.507) (2.507 - q)) ≤ 1 / 100000
  unfold loc; /-> ⊢ cost (r ^ 2) (r ^ 2) ≤ 1.321 + 0.2021 * (scr q q - 4 * (0.1216 + 0.1257 * q + 984e-4 * q ^ 5) / dd q - 2 * (0.1216 + 0.2514 * q + 0.5904 * q ^ 5) / dd q ^ 2 - (4 / dd q + gg (max (q - 2.507) (2.507 - q))) ^ 2 / 2 - ph (max (q - 2.507) (2.507 - q)) - 1 / max q 2.507) -/ linarith
end
def ff (q : ℝ) := 4/dd q
def ff' (q : ℝ) := -(4*(0.1216+0.2514*q+0.5904*q^5)/dd q^2)
def gg' (q : ℝ) := -(2/1.915*max 0 (1-q/1.915))
structure Prof (f f' : ℝ → ℝ) : Prop where
  d : ∀ q, HasDerivAt f (f' q) q
  c : Continuous f'
  s : ∀ q>0, 0≤ f q ∧ f' q≤0
lemma pf : Prof ff ff' := by
  refine ⟨fun q => ?_,(Continuous.div (by fun_prop) (by unfold dd; fun_prop) fun q => (pow_pos (dd0 q) 2).ne').neg,fun q h => ?_⟩
  --> q : ℝ  ⊢ HasDerivAt ff (ff' q) q
  · have d : HasDerivAt dd _ q := ((((hasDerivAt_id' q).const_mul 0.1216).const_add 1).fun_add ((hasDerivAt_pow 2 q).const_mul 0.1257)).fun_add ((hasDerivAt_pow 6 q).const_mul 0.0984)
    --> d : HasDerivAt dd (0.1216 * 1 + 0.1257 * (↑2 * q ^ (2 - 1)) + 984e-4 * (↑6 * q ^ (6 - 1))) q
    exact ((hasDerivAt_const q 4).fun_div d (dd0 q).ne').congr_deriv (by unfold ff'; norm_num; /-> ⊢ -(4 * (76 / 625 + 1257 / 10000 * (2 * q) + 123 / 1250 * (6 * q ^ 5))) / dd q ^ 2 = -(4 * (76 / 625 + 1257 / 5000 * q + 369 / 625 * q ^ 5) / dd q ^ 2) -/ ring)
  --> q : ℝ;  h : q > 0  ⊢ 0 ≤ ff q ∧ ff' q ≤ 0
  · have := dd0 q; simp only [ff,ff',neg_nonpos]; /-> this : 0 < dd q  ⊢ 0 ≤ 4 / dd q ∧ 0 ≤ 4 * (0.1216 + 0.2514 * q + 0.5904 * q ^ 5) / dd q ^ 2 -/ constructor <;> positivity
lemma pg : Prof gg gg' := by
  have k (x : ℝ) : HasDerivAt (fun x : ℝ => max 0 x^2) (2*max 0 x) x := by
    refine hasDerivAt_of_hasDerivAt_of_ne' (g:=fun x => 2*max 0 x) (x:=0) (fun y h => ?_) (by fun_prop) (by fun_prop) x
    --> y : ℝ;  h : y ≠ 0  ⊢ HasDerivAt (fun x => max 0 x ^ 2) (2 * max 0 y) y
    rcases h.lt_or_gt with h|h
    --> h : y < 0
    · exact ((hasDerivAt_const y 0).congr_deriv (by simp [h.le])).congr_of_eventuallyEq ((eventually_lt_nhds h).mono fun z h => by simp [h.le])
    --> h : 0 < y
    · exact ((hasDerivAt_pow 2 y).congr_deriv (by simp [h.le])).congr_of_eventuallyEq ((eventually_gt_nhds h).mono fun z h => by simp [h.le])
  exact ⟨fun q => ((k _).comp q (((hasDerivAt_id' q).div_const 1.915).const_sub 1)).congr_deriv (by unfold gg'; ring),by unfold gg'; /-> ⊢ Continuous fun q => -(2 / 1.915 * max 0 (1 - q / 1.915)) -/ fun_prop,
    fun q _ => ⟨sq_nonneg _,neg_nonpos.2 (by positivity)⟩⟩
def rq (e c : ℝ) (r : Space) := √(‖r-onY c‖^2+e)
def fld (f : ℝ → ℝ) (e c : ℝ) (r : Space) : Space := (f (rq e c r)/rq e c r)•(r-onY c)
def dfl (f f' : ℝ → ℝ) (e c : ℝ) (k : Fin 3) (r : Space) := (f' (rq e c r)-f (rq e c r)/rq e c r)*((r-onY c) k^2/rq e c r^2)+f (rq e c r)/rq e c r
def DF (F G : Space → ℝ) (k : Fin 3) := Continuous F ∧ Continuous G ∧ ∀ r, HasDerivAt (fun t : ℝ => F (r+t•ee k)) (G r) 0
lemma DF.add {F G F' G' k} (a : DF F G k) (b : DF F' G' k) : DF (fun r => F r+F' r) (fun r => G r+G' r) k :=
  ⟨a.1.add b.1,a.2.1.add b.2.1,fun r => (a.2.2 r).add (b.2.2 r)⟩
lemma DF.int {F G k} (h : DF F G k) {ψ} (s : RAdm ψ) (i : Fin 6) :
    HI (fun x => G (x i)*ψ x^2+F (x i)*(2*ψ x*fderiv ℝ ψ x (dir i k))) 0 := by
  obtain ⟨_,_,d⟩ := h; have := s.1.continuous; have := scont s.1
  --> left✝¹ : Continuous F;  left✝ : Continuous G
  --> d : ∀ (r : Space), HasDerivAt (fun t => F (r + t • ee k)) (G r) 0;  this✝ : Continuous ψ
  --> this : Continuous (fderiv ℝ ψ)
  have a := intc s.2.1 (g:=fun x => G (x i)*ψ x^2) (by fun_prop) (by simp +contextual)
  --> a : Integrable (fun x => G (x i) * ψ x ^ 2) volume
  have b := intc s.2.1 (g:=fun x => F (x i)*(2*ψ x*fderiv ℝ ψ x (dir i k))) (by fun_prop) (by simp +contextual)
  --> b : Integrable (fun x => F (x i) * (2 * ψ x * (fderiv ℝ ψ x) (dir i k))) volume
  have c := intc s.2.1 (g:=fun x => F (x i)*ψ x^2) (by fun_prop) (by simp +contextual)
  --> c : Integrable (fun x => F (x i) * ψ x ^ 2) volume
  have := integral_bilinear_hasLineDerivAt_right_eq_neg_left_of_integrable (B:=ContinuousLinearMap.mul ℝ ℝ) (v:=dir i k) a b c
    (fun x _ => by simpa [HasLineDerivAt,dir] using d (x i)) (fun x _ => ((sline s.1 x _).fun_pow 2).congr_deriv (by simp))
  --> this : ∫ (x : Fin 6 → Space), ((ContinuousLinearMap.mul ℝ ℝ) (F (x i))) (2 * ψ x * (fderiv ℝ ψ x) (dir i k)) ∂volume = -∫ (x : Fin 6 → Space), ((ContinuousLinearMap.mul ℝ ℝ) (G (x i))) (ψ x ^ 2) ∂volume
  exact ((HI.of a).add ⟨b,this⟩).cg (fun _ => rfl) (by simp)
def nue (e : ℝ) (r : Space) := 4/rq e 0 r+1/rq e 2.507 r+1/rq e (-2.507) r
def FF (e r) := fld ff e 0 r+fld gg e 2.507 r+fld gg e (-2.507) r
def GG (e k r) := dfl ff ff' e 0 k r+dfl gg gg' e 2.507 k r+dfl gg gg' e (-2.507) k r
def rho (r : Space) := r 0^2+r 1^2
def Tc (r : Space) := cost (rho r) (rho r)
section
variable {e : ℝ} (he : 0<e) {f f' : ℝ → ℝ}
include he
lemma rq0 (c r) : 0<rq e c r := by unfold rq; /-> ⊢ 0 < √(‖r - onY c‖ ^ 2 + e) -/ positivity
lemma rq1 (c r) : ‖r-onY c‖≤ rq e c r := le_sqrt_of_sq_le (by linarith)
lemma rq2 (c r) : rq e c r^2=r 0^2+(r 1-c)^2+r 2^2+e := by rw [rq,sq_sqrt (by positivity),nsq3]; /-> ⊢ (r - onY c).ofLp 0 ^ 2 + (r - onY c).ofLp 1 ^ 2 + (r - onY c).ofLp 2 ^ 2 + e = … -/ simp [onY]
lemma Prof.df (p : Prof f f') (c k) : DF (fun r => fld f e c r k) (dfl f f' e c k) k := by
  have : Continuous f := continuous_iff_continuousAt.2 fun q => (p.d q).continuousAt
  have := p.c
  --> this : Continuous f'
  refine ⟨by unfold fld rq; fun_prop (disch:=intros; positivity),by unfold dfl rq; fun_prop (disch:=intros; positivity),fun r => ?_⟩
  --> r : Space
  --> ⊢ HasDerivAt (fun t => (fun r => (fld f e c r).ofLp k) (r + t • ee k)) (dfl f f' e c k r) 0
  have d : HasDerivAt (fun t : ℝ => rq e c (r+t•ee k)) ((r-onY c) k/rq e c r) 0 :=
    ((((((hasDerivAt_id' (0:ℝ)).smul_const (ee k)).const_add r).sub_const (onY c)).norm_sq.add_const e).sqrt (by positivity)).congr_deriv (by
      --> ⊢ 2 * inner ℝ (r + 0 • ee k - onY c) (1 • ee k) / (2 * √(‖r + 0 • ee k - onY c‖ ^ 2 + e)) = (r - onY c).ofLp k / rq e c r
      simp [ee,EuclideanSpace.inner_single_right,rq]; /-> ⊢ 2 * (r.ofLp k - (onY c).ofLp k) / (2 * √(‖r - onY c‖ ^ 2 + e)) = (r.ofLp k - (onY c).ofLp k) / √(‖r - onY c‖ ^ 2 + e) -/ ring)
  have l : HasDerivAt (fun t : ℝ => (r+t•ee k-onY c) k) 1 0 := by simpa [ee] using (hasDerivAt_id' (0:ℝ)).const_add (r k)
  refine ((((p.d _).comp 0 d).fun_div d (rq0 he _ _).ne').fun_mul l).congr_deriv ?_
  --> ⊢ (f' (rq e c (r + 0 • ee k)) * ((r - onY c).ofLp k / rq e c r) * rq e c (r + 0 • ee k) - (f ∘ fun t => rq e c (r + t • ee k)) 0 * ((r - onY c).ofLp k / rq e c r)) / rq e c (r + 0 • ee k) ^ 2 * (r + 0 • ee k - onY c).ofLp k + (f ∘ fun t => rq e c (r + t • ee k)) 0 / rq e c (r + 0 • ee k) * 1 = dfl f f' e c k r
  have := rq0 he c r
  --> this : 0 < rq e c r
  simp only [Function.comp,zero_smul,add_zero,dfl]; /-> ⊢ (f' (rq e c r) * ((r - onY c).ofLp k / rq e c r) * rq e c r - f (rq e c r) * ((r - onY c).ofLp k / rq e c r)) / rq e c r ^ 2 * (r - onY c).ofLp k + f (rq e c r) / rq e c r * 1 = (f' (rq e c r) - f (rq e c r) / rq e c r) * ((r - onY c).ofLp k ^ 2 / rq e c r ^ 2) + f (rq e c r) / rq e c r -/ field_simp
lemma Prof.bd (p : Prof f f') (c r) : ‖fld f e c r‖≤ f (rq e c r) ∧ f' (rq e c r)+2*(f (rq e c r)/rq e c r)≤∑ k, dfl f f' e c k r := by
  have q := rq0 he c r; obtain ⟨a,b⟩ := p.s _ q
  --> q : 0 < rq e c r;  a : 0 ≤ f (rq e c r);  b : f' (rq e c r) ≤ 0
  have d := div_nonneg a q.le
  --> d : 0 ≤ f (rq e c r) / rq e c r
  constructor
  --> ⊢ ‖fld f e c r‖ ≤ f (rq e c r)
  · rw [fld,norm_smul,norm_of_nonneg d]; grw [rq1 he]; /-> ⊢ f (rq e c r) / rq e c r * rq e c r ≤ f (rq e c r) -/ rw [div_mul_cancel₀ _ q.ne']
  --> ⊢ f' (rq e c r) + 2 * (f (rq e c r) / rq e c r) ≤ ∑ k, dfl f f' e c k r
  · have : ‖r-onY c‖^2/rq e c r^2≤1 := div_le_one_of_le₀ (by grw [rq1 he]) (sq_nonneg _)
    rw [nsq3,add_div,add_div] at this; simp only [dfl,Fin.sum_univ_three]
    --> this : (r - onY c).ofLp 0 ^ 2 / rq e c r ^ 2 + (r - onY c).ofLp 1 ^ 2 / rq e c r ^ 2 + (r - onY c).ofLp 2 ^ 2 / rq e c r ^ 2 ≤ 1
    --> ⊢ … ≤ (f' (rq e c r) - f (rq e c r) / rq e c r) * ((r - onY c).ofLp 0 ^ 2 / rq e c r ^ 2) + f (rq e c r) / rq e c r + ((f' (rq e c r) - f (rq e c r) / rq e c r) * ((r - onY c).ofLp 1 ^ 2 / rq e c r ^ 2) + f (rq e c r) / rq e c r) + ((f' (rq e c r) - f (rq e c r) / rq e c r) * ((r - onY c).ofLp 2 ^ 2 / rq e c r ^ 2) + f (rq e c r) / rq e c r)
    linarith [mul_nonneg (sub_nonneg.2 this) (sub_nonneg.2 (b.trans d))]
lemma one_pt (H : Facts) (r) : (Tc r-1.321)/0.2021≤ scr (rq e 0 r) (rq e 0 r)+(∑ k, (GG e k r-FF e r k^2)/2)-nue e r := by
  have q0 := rq0 he 0 r; have q2 := rq2 he 0 r
  --> q0 : 0 < rq e 0 r;  q2 : rq e 0 r ^ 2 = r.ofLp 0 ^ 2 + (r.ofLp 1 - 0) ^ 2 + r.ofLp 2 ^ 2 + e
  have C := cost_loc H (sqrt_nonneg (rho r)) (q:=rq e 0 r) (sqrt_le_iff.2 ⟨q0.le,by unfold rho; /-> ⊢ r.ofLp 0 ^ 2 + r.ofLp 1 ^ 2 ≤ rq e 0 r ^ 2 -/ nlinarith⟩)
  --> C : cost (√(rho r) ^ 2) (√(rho r) ^ 2) ≤ 1.321 + 0.2021 * loc (rq e 0 r) (rq e 0 r)
  rw [sq_sqrt (by unfold rho; positivity)] at C
  --> C : cost (rho r) (rho r) ≤ 1.321 + 0.2021 * loc (rq e 0 r) (rq e 0 r)
  obtain ⟨a1,a2⟩ := pf.bd he 0 r; obtain ⟨b1,b2⟩ := pg.bd he 2.507 r; obtain ⟨c1,c2⟩ := pg.bd he (-2.507) r
  --> a1 : ‖fld ff e 0 r‖ ≤ ff (rq e 0 r)
  --> a2 : ff' (rq e 0 r) + 2 * (ff (rq e 0 r) / rq e 0 r) ≤ ∑ k, dfl ff ff' e 0 k r
  --> b1 : ‖fld gg e 2.507 r‖ ≤ gg (rq e 2.507 r)
  --> b2 : gg' (rq e 2.507 r) + 2 * (gg (rq e 2.507 r) / rq e 2.507 r) ≤ ∑ k, dfl gg gg' e 2.507 k r
  --> c1 : ‖fld gg e (-2.507) r‖ ≤ gg (rq e (-2.507) r)
  --> c2 : gg' (rq e (-2.507) r) + 2 * (gg (rq e (-2.507) r) / rq e (-2.507) r) ≤ ∑ k, dfl gg gg' e (-2.507) k r
  have n : ‖FF e r‖≤_ := norm_add_le_of_le (norm_add_le_of_le a1 b1) c1
  --> n : ‖FF e r‖ ≤ ff (rq e 0 r) + gg (rq e 2.507 r) + gg (rq e (-2.507) r)
  unfold nue
  --> ⊢ (Tc r - 1.321) / 0.2021 ≤ … - (4 / rq e 0 r + 1 / rq e 2.507 r + 1 / rq e (-2.507) r)
  generalize rq e 0 r=q at *
  --> q : ℝ;  q0 : 0 < q;  q2 : q ^ 2 = r.ofLp 0 ^ 2 + (r.ofLp 1 - 0) ^ 2 + r.ofLp 2 ^ 2 + e
  --> C : cost (rho r) (rho r) ≤ 1.321 + 0.2021 * loc q q;  a1 : ‖fld ff e 0 r‖ ≤ ff q
  --> a2 : ff' q + 2 * (ff q / q) ≤ ∑ k, dfl ff ff' e 0 k r
  --> n : ‖FF e r‖ ≤ ff q + gg (rq e 2.507 r) + gg (rq e (-2.507) r)
  --> ⊢ (Tc r - 1.321) / 0.2021 ≤ scr q q + … - (4 / q + 1 / rq e 2.507 r + 1 / rq e (-2.507) r)
  have P (q : ℝ) (h : 0<q) : ph q=1/q-gg q/q-gg' q/2 := by
    unfold ph gg gg'; rcases le_total q 1.915 with a|a
    --> a : q ≤ 1.915
    --> ⊢ 1 / max q 1.915 + 2 / 1.915 * max 0 (1 - q / 1.915) = 1 / q - max 0 (1 - q / 1.915) ^ 2 / q - -(2 / 1.915 * max 0 (1 - q / 1.915)) / 2
    · rw [max_eq_right a,max_eq_right (by norm_num at a ⊢; linarith)]; field_simp; /-> ⊢ q * (1.915 + 2 * (1.915 - q)) = 1.915 ^ 2 - (1.915 - q) ^ 2 - -(q * (1.915 - q)) -/ ring
    --> a : 1.915 ≤ q
    --> ⊢ 1 / max q 1.915 + 2 / 1.915 * max 0 (1 - q / 1.915) = 1 / q - max 0 (1 - q / 1.915) ^ 2 / q - -(2 / 1.915 * max 0 (1 - q / 1.915)) / 2
    · rw [max_eq_left a,max_eq_left (by norm_num at a ⊢; linarith)]; /-> ⊢ 1 / q + 2 / 1.915 * 0 = 1 / q - 0 ^ 2 / q - -(2 / 1.915 * 0) / 2 -/ ring
  have K (a b y : ℝ) (a0 : 0<a) (b0 : 0<b) (y0 : 0≤ y) (y1 : y≤ q) (ha : a^2=q^2+2.507^2-2*2.507*y) (hb : b^2=q^2+2.507^2+2*2.507*y) :
      gg a+gg b≤ gg (max (q-2.507) (2.507-q)) ∧ ph a+ph b≤ ph (max (q-2.507) (2.507-q))+1/max q 2.507 := by
    have A : max (q-2.507) (2.507-q)≤ a := max_le (le_of_sq_le_sq (by linarith) a0.le) (le_of_sq_le_sq (by linarith) a0.le)
    have B : max q 2.507≤ b := max_le (le_of_sq_le_sq (by linarith) b0.le) (le_of_sq_le_sq (by linarith [sq_nonneg q]) b0.le)
    have := le_max_right q 2.507
    --> this : 2.507 ≤ max q 2.507
    have z : max 0 (1-b/1.915)=0 := max_eq_left (sub_nonpos.2 ((one_le_div (by norm_num)).2 (by linarith)))
    rw [show gg b=0 by simp [gg,z],show ph b=1/b by rw [ph,z,max_eq_left (by linarith)]; ring,add_zero]
    --> ⊢ gg a ≤ gg (max (q - 2.507) (2.507 - q)) ∧ ph a + 1 / b ≤ ph (max (q - 2.507) (2.507 - q)) + 1 / max q 2.507
    unfold gg ph; /-> ⊢ max 0 (1 - a / 1.915) ^ 2 ≤ max 0 (1 - max (q - 2.507) (2.507 - q) / 1.915) ^ 2 ∧ 1 / max a 1.915 + 2 / 1.915 * max 0 (1 - a / 1.915) + 1 / b ≤ 1 / max (max (q - 2.507) (2.507 - q)) 1.915 + 2 / 1.915 * max 0 (1 - max (q - 2.507) (2.507 - q) / 1.915) + 1 / max q 2.507 -/ constructor <;> gcongr
  obtain ⟨y1,y2⟩ := abs_le_of_sq_le_sq' (a:=r 1) (by linarith [sq_nonneg (r 0),sq_nonneg (r 2)]) q0.le
  --> y1 : -q ≤ r.ofLp 1;  y2 : r.ofLp 1 ≤ q
  have u := rq2 he 2.507 r; have v := rq2 he (-2.507) r
  --> u : rq e 2.507 r ^ 2 = r.ofLp 0 ^ 2 + (r.ofLp 1 - 2.507) ^ 2 + r.ofLp 2 ^ 2 + e
  --> v : rq e (-2.507) r ^ 2 = r.ofLp 0 ^ 2 + (r.ofLp 1 - -2.507) ^ 2 + r.ofLp 2 ^ 2 + e
  have u0 := rq0 he 2.507 r; have v0 := rq0 he (-2.507) r
  --> u0 : 0 < rq e 2.507 r;  v0 : 0 < rq e (-2.507) r
  generalize rq e 2.507 r=a,rq e (-2.507) r=b at *
  --> a b : ℝ;  b1 : ‖fld gg e 2.507 r‖ ≤ gg a;  b2 : gg' a + 2 * (gg a / a) ≤ ∑ k, dfl gg gg' e 2.507 k r
  --> c1 : ‖fld gg e (-2.507) r‖ ≤ gg b;  c2 : gg' b + 2 * (gg b / b) ≤ ∑ k, dfl gg gg' e (-2.507) k r
  --> n : ‖FF e r‖ ≤ ff q + gg a + gg b
  --> u : a ^ 2 = r.ofLp 0 ^ 2 + (r.ofLp 1 - 2.507) ^ 2 + r.ofLp 2 ^ 2 + e
  --> v : b ^ 2 = r.ofLp 0 ^ 2 + (r.ofLp 1 - -2.507) ^ 2 + r.ofLp 2 ^ 2 + e;  u0 : 0 < a;  v0 : 0 < b
  --> ⊢ (Tc r - 1.321) / 0.2021 ≤ scr q q + ∑ k, (GG e k r - (FF e r).ofLp k ^ 2) / 2 - (4 / q + 1 / a + 1 / b)
  obtain ⟨k1,k2⟩ : gg a+gg b≤ gg (max (q-2.507) (2.507-q)) ∧ ph a+ph b≤ ph (max (q-2.507) (2.507-q))+1/max q 2.507 := by
    rcases le_total 0 (r 1) with h|h
    --> h : 0 ≤ r.ofLp 1
    · exact K a b _ u0 v0 h y2 (by linarith) (by linarith)
    --> h : r.ofLp 1 ≤ 0
    · rw [add_comm,add_comm (ph a)]; /-> ⊢ gg b + gg a ≤ gg (max (q - 2.507) (2.507 - q)) ∧ ph b + ph a ≤ … -/ exact K b a (-r 1) v0 u0 (by linarith) (by linarith) (by linarith) (by linarith)
  have n2 : ‖FF e r‖^2≤(4/dd q+gg (max (q-2.507) (2.507-q)))^2 := by gcongr; unfold ff at n; /-> n : ‖FF e r‖ ≤ 4 / dd q + gg a + gg b  ⊢ ‖FF e r‖ ≤ 4 / dd q + gg (max (q - 2.507) (2.507 - q)) -/ linarith
  have z : ff q/q=4/q-4*(0.1216+0.1257*q+0.0984*q^5)/dd q := by have := dd0 q; unfold ff; field_simp; unfold dd; /-> this : 0 < dd q  ⊢ 1 = 1 + 0.1216 * q + 0.1257 * q ^ 2 + 984e-4 * q ^ 6 - q * (0.1216 + q * 0.1257 + q ^ 5 * 984e-4) -/ ring
  rw [P a u0,P b v0] at k2; rw [nsq3] at n2
  --> k2 : 1 / a - gg a / a - gg' a / 2 + (1 / b - gg b / b - gg' b / 2) ≤ …
  --> n2 : (FF e r).ofLp 0 ^ 2 + (FF e r).ofLp 1 ^ 2 + (FF e r).ofLp 2 ^ 2 ≤ …
  simp only [Fin.sum_univ_three,GG,loc,ff',Tc] at a2 b2 c2 C ⊢
  --> C : cost (rho r) (rho r) ≤ 1.321 + 0.2021 * (scr q q - 4 * (0.1216 + 0.1257 * q + 984e-4 * q ^ 5) / dd q - 2 * (0.1216 + 0.2514 * q + 0.5904 * q ^ 5) / dd q ^ 2 - (4 / dd q + gg (max (q - 2.507) (2.507 - q))) ^ 2 / 2 - ph (max (q - 2.507) (2.507 - q)) - 1 / max q 2.507)
  --> a2 : -(4 * (0.1216 + 0.2514 * q + 0.5904 * q ^ 5) / dd q ^ 2) + 2 * (ff q / q) ≤ dfl ff ff' e 0 0 r + dfl ff ff' e 0 1 r + dfl ff ff' e 0 2 r
  --> b2 : gg' a + 2 * (gg a / a) ≤ dfl gg gg' e 2.507 0 r + dfl gg gg' e 2.507 1 r + dfl gg gg' e 2.507 2 r
  --> c2 : gg' b + 2 * (gg b / b) ≤ dfl gg gg' e (-2.507) 0 r + dfl gg gg' e (-2.507) 1 r + dfl gg gg' e (-2.507) 2 r
  --> ⊢ (cost (rho r) (rho r) - 1.321) / 0.2021 ≤ scr q q + ((dfl ff ff' e 0 0 r + dfl gg gg' e 2.507 0 r + dfl gg gg' e (-2.507) 0 r - (FF e r).ofLp 0 ^ 2) / 2 + (dfl ff ff' e 0 1 r + dfl gg gg' e 2.507 1 r + dfl gg gg' e (-2.507) 1 r - (FF e r).ofLp 1 ^ 2) / 2 + (dfl ff ff' e 0 2 r + dfl gg gg' e 2.507 2 r + dfl gg gg' e (-2.507) 2 r - (FF e r).ofLp 2 ^ 2) / 2) - (4 / q + 1 / a + 1 / b)
  linear_combination C/0.2021+a2/2+b2/2+c2/2+n2/2+k2-z
end
lemma rep_pt {e} (he : 0<e) (x : X) (h : ∀ i j, j≠i → x i≠x j) :
    ∑ i, scr (rq e 0 (x i)) (rq e 0 (x i))-3.702≤∑ i, ∑ j∈Iio i, 1/‖x i-x j‖ := by
  let u := fun q : ℝ => 1/(q+0.92); let v := fun q : ℝ => (q-0.92)/(q+0.92)^2
  have k (a b : ℝ) (a0 : 0<a) (b0 : 0<b) : 1.84*(u a*u b+v a*v b)≤1/(a+b) := by
    rw [show 1/(a+b)=1.84*(u a*u b+v a*v b)+((a-0.92)*(b-0.92)*u a*u b)^2/(a+b) by simp only [u,v]; field_simp; /-> ⊢ (a + 0.92) ^ 2 * (b + 0.92) ^ 2 = (a + b) * 1.84 * ((a + 0.92) * (b + 0.92) + (a - 0.92) * (b - 0.92)) + (a - 0.92) ^ 2 * (b - 0.92) ^ 2 -/ ring]
    --> ⊢ 1.84 * (u a * u b + v a * v b) ≤ 1.84 * (u a * u b + v a * v b) + ((a - 0.92) * (b - 0.92) * u a * u b) ^ 2 / (a + b)
    exact le_add_of_nonneg_right (by positivity)
  have s (a : ℝ) (a0 : 0<a) : scr a a=0.92*(2*1.878*u a-2*0.705*v a-u a^2-v a^2) := by simp only [u,v,scr]; field_simp; /-> ⊢ (a + 0.92) * ((a + 0.92) * (2.346 * (a + 0.92) + 0.5944) + 3.68) - 3.3856 = (a + 0.92) ^ 2 * (2 * ((a + 0.92) * 1.878 - 0.705 * (a - 0.92)) - 1) - (a - 0.92) ^ 2 -/ ring
  have l := sum_le_sum (s:=univ) fun (i : Fin 6) _ => sum_le_sum (s:=Iio i) fun j hj => (k _ _ (rq0 he 0 (x i)) (rq0 he 0 (x j))).trans
    (one_div_le_one_div_of_le (norm_sub_pos_iff.2 (h i j (mem_Iio.1 hj).ne)) (by simpa using norm_sub_le_of_le (rq1 he 0 (x i)) (rq1 he 0 (x j))))
  --> l : ∑ i, ∑ i_1 < i, 1.84 * (u (rq e 0 (x i)) * u (rq e 0 (x i_1)) + v (rq e 0 (x i)) * v (rq e 0 (x i_1))) ≤ ∑ i, ∑ i_1 < i, 1 / ‖x i - x i_1‖
  refine le_trans ?_ l
  --> ⊢ … ≤ ∑ i, ∑ i_1 < i, 1.84 * (u (rq e 0 (x i)) * u (rq e 0 (x i_1)) + v (rq e 0 (x i)) * v (rq e 0 (x i_1)))
  have a := sq_nonneg (∑ i, u (rq e 0 (x i))-1.878); have b := sq_nonneg (∑ i, v (rq e 0 (x i))+0.705)
  --> a : 0 ≤ (∑ i, u (rq e 0 (x i)) - 1.878) ^ 2;  b : 0 ≤ (∑ i, v (rq e 0 (x i)) + 0.705) ^ 2
  clear_value u v
  simp only [s _ (rq0 he _ _),←filter_gt_eq_Iio,sum_filter,Fin.sum_univ_six] at a b ⊢
  --> a : 0 ≤ (u (rq e 0 (x 0)) + u (rq e 0 (x 1)) + u (rq e 0 (x 2)) + u (rq e 0 (x 3)) + u (rq e 0 (x 4)) + u (rq e 0 (x 5)) - 1.878) ^ 2
  --> b : 0 ≤ (v (rq e 0 (x 0)) + v (rq e 0 (x 1)) + v (rq e 0 (x 2)) + v (rq e 0 (x 3)) + v (rq e 0 (x 4)) + v (rq e 0 (x 5)) + 0.705) ^ 2
  --> ⊢ (long)
  simp only [Fin.reduceLT,if_true,if_false,lt_self_iff_false]; linarith
lemma rho0 (r) : 0≤ rho r := by unfold rho; /-> ⊢ 0 ≤ r.ofLp 0 ^ 2 + r.ofLp 1 ^ 2 -/ positivity
lemma mm_s (H : Facts) : ContDiff ℝ ∞ (fun r => mm (rho r)) ∧ ContDiff ℝ ∞ (fun r => mq (rho r)) := by
  constructor <;> refine ContDiff.sum fun i hi => ?_ <;> have := (kcb H hi).2 <;> unfold rho <;> fun_prop (disch:=intros; positivity)
lemma Tc_c (H : Facts) : Continuous Tc := by
  have a := (mm_s H).1.continuous; have b := (mm_s H).2.continuous
  --> a : Continuous fun r => mm (rho r);  b : Continuous fun r => mq (rho r)
  exact ((((continuous_const.add a).sub (b.const_mul 2)).pow 2).const_mul _).add (Continuous.mul (by unfold rho; fun_prop) ((a.mul (continuous_const.sub a)).pow 2))
lemma RAdm.i2 {ψ} (s : RAdm ψ) {g : X → ℝ} (h : LocallyIntegrable g) : Integrable fun x => g x*ψ x^2 :=
  h.integrable_smul_right_of_hasCompactSupport (g:=fun x => ψ x^2) (s.1.continuous.pow 2) (s.2.1.comp_left (g:=fun z : ℝ => z^2) (by simp))
lemma RAdm.ik {ψ} (s : RAdm ψ) : Integrable (kin ψ) := by
  have := scont s.1; /-> this : Continuous (fderiv ℝ ψ) -/ exact intc s.2.1 (by unfold kin; fun_prop) (by simp +contextual [kin])
def rep (x : X) := ∑ i, ∑ j∈Iio i, 1/‖x i-x j‖
lemma low (H : Facts) (v : LocallyIntegrable VV) (vr : LocallyIntegrable rep) {ψ} (s : RAdm ψ) :
    ∫ x, (∑ i, (Tc (x i)-1.321)/0.2021-3.702)*ψ x^2 ≤ en ψ := by
  have := Tc_c H
  --> this : Continuous Tc
  have ae1 : ∀ᵐ x : X, ∀ i j, j≠i → x i≠x j := by
    simp only [ae_all_iff]; intro i j h
    --> i j : Fin 6;  h : j ≠ i  ⊢ ∀ᵐ (a : Fin 6 → Space), a i ≠ a j
    have := Measure.addHaar_submodule (volume : Measure X) (LinearMap.ker ((⟨⟨fun x => x i-x j,fun x y => by simp; abel⟩,by simp [smul_sub]⟩ : (Fin 6 → Space) →ₗ[ℝ] Space))) (by
      --> ⊢ { toFun := fun x => x i - x j, map_add' := ⋯, map_smul' := ⋯ }.ker ≠ ⊤
      intro e; have := Submodule.eq_top_iff'.1 e (dir i 0); have t : ee 0=0 := (by simp [dir,h] : ee 0=dir i 0 i-dir i 0 j).trans this
      --> e : { toFun := fun x => x i - x j, map_add' := ⋯, map_smul' := ⋯ }.ker = ⊤
      --> this : dir i 0 ∈ { toFun := fun x => x i - x j, map_add' := ⋯, map_smul' := ⋯ }.ker  ⊢ False
      simp [ee] at t)
    --> this : volume ↑{ toFun := fun x => x i - x j, map_add' := ⋯, map_smul' := ⋯ }.ker = 0
    filter_upwards [measure_eq_zero_iff_ae_notMem.1 this] with x hx; /-> x : Fin 6 → Space;  hx : x ∉ ↑{ toFun := fun x => x i - x j, map_add' := ⋯, map_smul' := ⋯ }.ker  ⊢ x i ≠ x j -/ simpa [sub_eq_zero] using hx
  have ae2 (c) : ∀ᵐ x : X, ∀ i, x i≠onY c := ae_all_iff.2 fun i => Measure.ae_eval_ne (fun _ => volume) i _
  have V0 (x) : VV x=rep x-∑ i, nue 0 (x i) := by simp only [VV_eq,rep,nue,rq,add_zero,sqrt_sq (norm_nonneg _),sum_sub_distrib]
  have I (e : ℝ) (he : 0<e) : Integrable fun x => (∑ i, nue e (x i))*ψ x^2 :=
    s.i2 (Continuous.locallyIntegrable (by unfold nue rq; /-> e : ℝ;  he : 0 < e  ⊢ Continuous fun x => ∑ i, (4 / √(‖x i - onY 0‖ ^ 2 + e) + 1 / √(‖x i - onY 2.507‖ ^ 2 + e) + 1 / √(‖x i - onY (-2.507)‖ ^ 2 + e)) -/ fun_prop (disch:=intros; positivity)))
  have I0 := ((HI.of (s.i2 vr)).sub (HI.of (s.i2 v))).cg (g:=fun x => (∑ i, nue 0 (x i))*ψ x^2) (fun x => by rw [V0]; ring) rfl
  --> I0 : HI (fun x => (∑ i, nue 0 (x i)) * ψ x ^ 2) ((∫ (x : Fin 6 → Space), rep x * ψ x ^ 2) - ∫ (x : Fin 6 → Space), VV x * ψ x ^ 2)
  have T : Tendsto (fun e => ∫ x, (∑ i, nue e (x i))*ψ x^2) (𝓝[>] 0) (𝓝 (∫ x, (∑ i, nue 0 (x i))*ψ x^2)) := by
    refine tendsto_integral_filter_of_dominated_convergence _ (eventually_nhdsWithin_of_forall fun e he => (I e he).1) (eventually_nhdsWithin_of_forall fun e (he : 0<e) => ?_) I0.1 ?_ <;>
      filter_upwards [ae2 0,ae2 2.507,ae2 (-2.507)] with x a b c <;> simp only [←norm_sub_pos_iff] at a b c
    --> e : ℝ;  he : 0 < e;  x : Fin 6 → Space;  a : ∀ (i : Fin 6), 0 < ‖x i - onY 0‖
    --> b : ∀ (i : Fin 6), 0 < ‖x i - onY 2.507‖;  c : ∀ (i : Fin 6), 0 < ‖x i - onY (-2.507)‖
    --> ⊢ ‖(∑ i, nue e (x i)) * ψ x ^ 2‖ ≤ (∑ i, nue 0 (x i)) * ψ x ^ 2
    · rw [norm_of_nonneg (by unfold nue rq; positivity)]; gcongr with i
      --> i : Fin 6;  a✝ : i ∈ univ  ⊢ nue e (x i) ≤ nue 0 (x i)
      specialize a i; specialize b i; specialize c i; unfold nue rq; /-> c : 0 < ‖x i - onY (-2.507)‖;  b : 0 < ‖x i - onY 2.507‖;  a : 0 < ‖x i - onY 0‖  ⊢ 4 / √(‖x i - onY 0‖ ^ 2 + e) + 1 / √(‖x i - onY 2.507‖ ^ 2 + e) + 1 / √(‖x i - onY (-2.507)‖ ^ 2 + e) ≤ 4 / √(‖x i - onY 0‖ ^ 2 + 0) + 1 / √(‖x i - onY 2.507‖ ^ 2 + 0) + 1 / √(‖x i - onY (-2.507)‖ ^ 2 + 0) -/ gcongr
    --> x : Fin 6 → Space;  a : ∀ (i : Fin 6), 0 < ‖x i - onY 0‖;  b : ∀ (i : Fin 6), 0 < ‖x i - onY 2.507‖
    --> c : ∀ (i : Fin 6), 0 < ‖x i - onY (-2.507)‖
    --> ⊢ Tendsto (fun n => (∑ i, nue n (x i)) * ψ x ^ 2) (𝓝[>] 0) (𝓝 ((∑ i, nue 0 (x i)) * ψ x ^ 2))
    · refine ((tendsto_finsetSum _ fun i _ => ?_).mul_const _).mono_left nhdsWithin_le_nhds
      --> i : Fin 6;  x✝ : i ∈ univ  ⊢ Tendsto (fun n => nue n (x i)) (𝓝 0) (𝓝 (nue 0 (x i)))
      specialize a i; specialize b i; specialize c i
      --> c : 0 < ‖x i - onY (-2.507)‖;  b : 0 < ‖x i - onY 2.507‖;  a : 0 < ‖x i - onY 0‖
      apply ContinuousAt.tendsto (f:=fun e => nue e (x i)); unfold nue rq; /-> ⊢ ContinuousAt (fun e => 4 / √(‖x i - onY 0‖ ^ 2 + e) + 1 / √(‖x i - onY 2.507‖ ^ 2 + e) + 1 / √(‖x i - onY (-2.507)‖ ^ 2 + e)) 0 -/ fun_prop (disch:=positivity)
  refine (ge_of_tendsto (T.const_sub ((∫ x, kin ψ x)+∫ x, rep x*ψ x^2)) (eventually_nhdsWithin_of_forall fun e (he : 0<e) => ?_)).trans (by
    --> ⊢ ((∫ (x : Fin 6 → Space), kin ψ x) + ∫ (x : Fin 6 → Space), rep x * ψ x ^ 2) - ∫ (x : Fin 6 → Space), (∑ i, nue 0 (x i)) * ψ x ^ 2 ≤ en ψ
    rw [I0.2,en,integral_add s.ik (s.i2 v)]; /-> ⊢ … - ((∫ (x : Fin 6 → Space), rep x * ψ x ^ 2) - ∫ (x : Fin 6 → Space), VV x * ψ x ^ 2) ≤ (∫ (a : Fin 6 → Space), kin ψ a) + ∫ (a : Fin 6 → Space), VV a * ψ a ^ 2 -/ linarith)
  --> e : ℝ;  he : 0 < e
  --> ⊢ … ≤ ((∫ (x : Fin 6 → Space), kin ψ x) + ∫ (x : Fin 6 → Space), rep x * ψ x ^ 2) - ∫ (x : Fin 6 → Space), (∑ i, nue e (x i)) * ψ x ^ 2
  have D (k) : DF (fun r => FF e r k) (GG e k) k := ((pf.df he 0 k).add (pg.df he 2.507 k)).add (pg.df he (-2.507) k)
  have J := (((HI.of s.ik).add (HI.of (s.i2 vr))).sub (HI.of (I e he))).add (HI.sum (s:=univ) fun i _ => HI.sum (s:=univ) fun k _ => ((D k).int s i).div 2)
  --> J : HI (fun x => kin ψ x + rep x * ψ x ^ 2 - (∑ i, nue e (x i)) * ψ x ^ 2 + ∑ i, ∑ i_1, (GG e i_1 (x i) * ψ x ^ 2 + (FF e (x i)).ofLp i_1 * (2 * ψ x * (fderiv ℝ ψ x) (dir i i_1))) / 2) ((((∫ (x : Fin 6 → Space), kin ψ x) + ∫ (x : Fin 6 → Space), rep x * ψ x ^ 2) - ∫ (x : Fin 6 → Space), (∑ i, nue e (x i)) * ψ x ^ 2) + ∑ i, ∑ i, 0 / 2)
  simp only [zero_div,sum_const_zero,add_zero] at J
  --> J : HI (fun x => … + ∑ x_1, ∑ x_2, (GG e x_2 (x x_1) * ψ x ^ 2 + (FF e (x x_1)).ofLp x_2 * (2 * ψ x * (fderiv ℝ ψ x) (dir x_1 x_2))) / 2) …
  rw [←J.2]; refine integral_mono_ae (s.i2 (Continuous.locallyIntegrable (by fun_prop))) J.1 ?_
  --> ⊢ (fun x => …) ≤ᵐ[volume] fun x => kin ψ x + rep x * ψ x ^ 2 - (∑ i, nue e (x i)) * ψ x ^ 2 + ∑ x_1, ∑ x_2, (GG e x_2 (x x_1) * ψ x ^ 2 + (FF e (x x_1)).ofLp x_2 * (2 * ψ x * (fderiv ℝ ψ x) (dir x_1 x_2))) / 2
  filter_upwards [ae1] with x hx
  --> x : Fin 6 → Space;  hx : ∀ (i j : Fin 6), j ≠ i → x i ≠ x j
  --> ⊢ (∑ i, (Tc (x i) - 1.321) / 0.2021 - 3.702) * ψ x ^ 2 ≤ kin ψ x + rep x * ψ x ^ 2 - (∑ i, nue e (x i)) * ψ x ^ 2 + ∑ x_1, ∑ x_2, (GG e x_2 (x x_1) * ψ x ^ 2 + (FF e (x x_1)).ofLp x_2 * (2 * ψ x * (fderiv ℝ ψ x) (dir x_1 x_2))) / 2
  have a := mul_le_mul_of_nonneg_right (add_le_add (rep_pt he x hx) (sum_le_sum (s:=univ) fun i _ => one_pt he H (x i))) (sq_nonneg (ψ x))
  --> a : (∑ i, scr (rq e 0 (x i)) (rq e 0 (x i)) - 3.702 + ∑ i, (Tc (x i) - 1.321) / 0.2021) * ψ x ^ 2 ≤ (∑ i, ∑ j < i, 1 / ‖x i - x j‖ + ∑ i, (scr (rq e 0 (x i)) (rq e 0 (x i)) + ∑ k, (GG e k (x i) - (FF e (x i)).ofLp k ^ 2) / 2 - nue e (x i))) * ψ x ^ 2
  have b : 0≤∑ i, ∑ k, (fderiv ℝ ψ x (dir i k)+FF e (x i) k*ψ x)^2/2 := by positivity
  rw [←rep] at a
  --> a : … ≤ (rep x + …) * ψ x ^ 2
  simp only [kin,Fin.sum_univ_six,Fin.sum_univ_three] at a b ⊢
  linear_combination a+b
end
end
end
section
open MeasureTheory Filter Topology
open scoped ContDiff
noncomputable section
section
open Complex Numerics Finset
lemma rep_loc : LocallyIntegrable rep := by
  have s (_ : Fin 6) : HI (ga 1 0) _ := (g3 one_pos 1 0 0 (onY 0) 0).cg (fun r => by simp [ga]) rfl
  --> s : ∀ (x : Fin 6), HI (ga 1 0) ((1 + 0 / (2 * 1)) * √(Real.pi / 1) ^ 3)
  refine locallyIntegrable_finsetSum _ fun i _ => locallyIntegrable_finsetSum _ fun j hj => ?_
  --> i : Fin 6;  x✝ : i ∈ univ;  j : Fin 6;  hj : j ∈ Iio i
  --> ⊢ LocallyIntegrable (fun a => 1 / ‖a i - a j‖) volume
  have p (x : X) : ∏ k, ga 1 0 (x k)≠0 := by unfold ga; /-> ⊢ ∏ k, Real.exp (-1 * ‖x k - onY 0‖ ^ 2) ≠ 0 -/ positivity
  have t := (HI.pair s (mem_Iio.1 hj).ne (grep one_pos one_pos 0 0)).1.locallyIntegrable.mul_continuous (g:=fun x : X => (∏ k, ga 1 0 (x k))⁻¹) (Continuous.inv₀ (by unfold ga; fun_prop) p)
  --> t : LocallyIntegrable (fun x => (∏ k, ga 1 0 (x k)) / ‖x i - x j‖ * (∏ k, ga 1 0 (x k))⁻¹) volume
  have e (x : X) : (∏ k, ga 1 0 (x k))/‖x i-x j‖*(∏ k, ga 1 0 (x k))⁻¹=1/‖x i-x j‖ := by have := p x; /-> this : ∏ k, ga 1 0 (x k) ≠ 0 -/ field_simp
  simpa only [e] using t
abbrev Mo := molecule 6 3 nuclei
def E0 := Mo.groundEnergy-NR
lemma RAdm.n {ψ} (s : RAdm ψ) : HI (fun x => ψ x^2) (∫ x, ψ x^2) := .of (by simpa using s.i2 (locallyIntegrable_const 1))
lemma RAdm.e {ψ} (s : RAdm ψ) : HI (fun x => kin ψ x+VV x*ψ x^2) (en ψ) := .of (s.ik.add (s.i2 VV_loc))
lemma st_r {ψ} (s : Mo.IsState ψ) : RAdm ψ := ⟨s.1,s.2.1,s.2.2.1⟩
lemma st_e {ψ} (s : Mo.IsState ψ) : Mo.energy ψ=en ψ+NR :=
  (((st_r s).e.add ((st_r s).n.mul NR)).cg (fun x => by simp only [kinetic,kin,Mo,molecule,mul_one,VV,NR]; ring) (by rw [s.2.2.2,mul_one])).2
lemma scaleR {E : ℝ} (h : ∀ ψ, Mo.IsState ψ → E≤ en ψ) (ψ) (s : RAdm ψ) : E*∫ x, ψ x^2≤ en ψ := by
  by_cases z : ψ=0
  --> z : ψ = 0
  · simp [z,en,kin]
  --> z : ¬ψ = 0
  obtain ⟨x,hx⟩ := Function.ne_iff.1 z
  --> x : Fin 6 → Space;  hx : ψ x ≠ 0 x
  have p : 0<∫ x, ψ x^2 := integral_pos_of_integrable_nonneg_nonzero (s.1.continuous.pow 2) s.n.1 (fun _ => sq_nonneg _) (pow_ne_zero 2 hx)
  obtain ⟨c,hc⟩ : ∃ c, c^2=(∫ x, ψ x^2)⁻¹ := ⟨_,Real.sq_sqrt (by positivity)⟩
  have := h (fun x => c*ψ x) ⟨contDiff_const.mul s.1,s.2.1.mul_left,fun i j a b x => by simp [s.2.2 i j a b],by
    --> ⊢ ∫ (x : Fin 6 → Space), (fun x => c * ψ x) x ^ 2 = 1
    simp only [mul_pow,integral_const_mul,hc,inv_mul_cancel₀ p.ne']⟩
  --> this : E ≤ en fun x => c * ψ x
  rw [←le_inv_mul_iff₀' p,←hc]; refine this.trans_eq ((s.e.mul (c^2)).cg (fun x => ?_) rfl).2
  --> hx : ψ x✝ ≠ 0 x✝
  --> ⊢ kin (fun x => c * ψ x) x + VV x * (fun x => c * ψ x) x ^ 2 = c ^ 2 * (kin ψ x + VV x * ψ x ^ 2)
  simp [kin,fderiv_const_mul (sdiff' s.1 _),mul_pow,←sum_div,←mul_sum]; /-> ⊢ (c ^ 2 * ∑ i, ∑ i_1, (fderiv ℝ ψ x) (dir i i_1) ^ 2) / 2 + VV x * (c ^ 2 * ψ x ^ 2) = c ^ 2 * ((∑ i, ∑ i_1, (fderiv ℝ ψ x) (dir i i_1) ^ 2) / 2 + VV x * ψ x ^ 2) -/ ring
lemma Adm.re {ψ} (s : Adm ψ) : RAdm fun x => (ψ x).re := ⟨cd_re.comp s.1,s.2.1.comp_left rfl,fun i j a b x => by simp [s.2.2 i j a b]⟩
lemma Adm.im {ψ} (s : Adm ψ) : RAdm fun x => (ψ x).im := ⟨cd_im.comp s.1,s.2.1.comp_left rfl,fun i j a b x => by simp [s.2.2 i j a b]⟩
lemma RAdm.c {ψ} (s : RAdm ψ) : Adm fun x => ψ x := ⟨cd_of.comp s.1,s.2.1.comp_left (g:=ofReal) rfl,fun i j a b x => by simp [s.2.2 i j a b]⟩
lemma Adm.n {ψ} (s : Adm ψ) : HI (fun x => ‖ψ x‖^2) (∫ x, ‖ψ x‖^2) := .of (by simp only [nsq]; /-> ⊢ Integrable (fun x => (ψ x).re ^ 2 + (ψ x).im ^ 2) volume -/ exact (s.re.n.add s.im.n).1)
def av (r : Space) : Fin 3 → ℝ := ![-0.0034*r 1,0.0034*r 0,0]
def AB : Conn := fun x i k => av (x i) k
lemma AB_c : Continuous AB := by unfold AB av; /-> ⊢ Continuous fun x i k => ![-34e-4 * (x i).ofLp 1, 34e-4 * (x i).ofLp 0, 0] k -/ fun_prop
def SB := {E | ∃ ψ, Adm ψ ∧ ∫ x, ‖ψ x‖^2=1 ∧ E=∫ x, edn AB (fun _ => NR) ψ x}
lemma EB_eq : energyInField 0.0068 6 3 nuclei=sInf SB := by
  have a (r : Space) (k) : ![-0.0068*r 1/2,0.0068*r 0/2,0] k=av r k := by fin_cases k <;> simp [av] <;> ring
  have b (u v : ℝ) (h : v=0) : u+v=u := by simp [h]
  rw [energyInField,b _ _ (by norm_num),Particles.magneticEnergy]; congr 1; ext E
  --> E : ℝ  ⊢ (long)
  simp only [molecule,mul_one,a]
  --> ⊢ E ∈ {E | ∃ ψ, ContDiff ℝ ∞ ψ ∧ HasCompactSupport ψ ∧ (Pauli 3 fun x => (ψ x).re) ∧ (Pauli 3 fun x => (ψ x).im) ∧ ∫ (x : Fin 6 → Space), ‖ψ x‖ ^ 2 = 1 ∧ E = ∫ (x : Fin 6 → Space), ∑ x_1, ∑ x_2, ‖(fderiv ℝ ψ x) (Pi.single x_1 (EuclideanSpace.single x_2 1)) + I * ↑(av (x x_1) x_2) * ψ x‖ ^ 2 / 2 + (coulomb nuclei x + nuclearRepulsion nuclei) * ‖ψ x‖ ^ 2} ↔ E ∈ SB
  constructor
  --> ⊢ E ∈ {E | ∃ ψ, ContDiff ℝ ∞ ψ ∧ HasCompactSupport ψ ∧ (Pauli 3 fun x => (ψ x).re) ∧ (Pauli 3 fun x => (ψ x).im) ∧ ∫ (x : Fin 6 → Space), ‖ψ x‖ ^ 2 = 1 ∧ E = ∫ (x : Fin 6 → Space), ∑ x_1, ∑ x_2, ‖(fderiv ℝ ψ x) (Pi.single x_1 (EuclideanSpace.single x_2 1)) + I * ↑(av (x x_1) x_2) * ψ x‖ ^ 2 / 2 + (coulomb nuclei x + nuclearRepulsion nuclei) * ‖ψ x‖ ^ 2} → E ∈ SB
  · rintro ⟨ψ,a,b,c,d,e⟩; /-> ψ : (Fin 6 → Space) → ℂ;  a : ContDiff ℝ ∞ ψ;  b : HasCompactSupport ψ;  c : Pauli 3 fun x => (ψ x).re;  d : Pauli 3 fun x => (ψ x).im;  e : ∫ (x : Fin 6 → Space), ‖ψ x‖ ^ 2 = 1 ∧ E = ∫ (x : Fin 6 → Space), ∑ x_1, ∑ x_2, ‖(fderiv ℝ ψ x) (Pi.single x_1 (EuclideanSpace.single x_2 1)) + I * ↑(av (x x_1) x_2) * ψ x‖ ^ 2 / 2 + (coulomb nuclei x + nuclearRepulsion nuclei) * ‖ψ x‖ ^ 2 -/ exact ⟨ψ,⟨a,b,fun i j p q x => Complex.ext (c i j p q x) (d i j p q x)⟩,e⟩
  --> ⊢ E ∈ SB → E ∈ {E | ∃ ψ, ContDiff ℝ ∞ ψ ∧ HasCompactSupport ψ ∧ (Pauli 3 fun x => (ψ x).re) ∧ (Pauli 3 fun x => (ψ x).im) ∧ ∫ (x : Fin 6 → Space), ‖ψ x‖ ^ 2 = 1 ∧ E = ∫ (x : Fin 6 → Space), ∑ x_1, ∑ x_2, ‖(fderiv ℝ ψ x) (Pi.single x_1 (EuclideanSpace.single x_2 1)) + I * ↑(av (x x_1) x_2) * ψ x‖ ^ 2 / 2 + (coulomb nuclei x + nuclearRepulsion nuclei) * ‖ψ x‖ ^ 2}
  · rintro ⟨ψ,a,e⟩; /-> ψ : (Fin 6 → Space) → ℂ;  a : Adm ψ;  e : ∫ (x : Fin 6 → Space), ‖ψ x‖ ^ 2 = 1 ∧ E = ∫ (x : Fin 6 → Space), edn AB (fun x => NR) ψ x -/ exact ⟨ψ,a.1,a.2.1,a.re.2.2,a.im.2.2,e⟩
lemma dens_sh {ψ} (s : Adm ψ) (c : ℝ) : ∫ x, edn AB (fun _ => c) ψ x=(∫ x, edn AB (fun _ => NR) ψ x)+(c-NR)*∫ x, ‖ψ x‖^2 :=
  (((HI.of (dens_int VV_loc AB_c (continuous_const (y:=NR)) s)).add (s.n.mul _)).cg (fun x => by unfold edn; ring) rfl).2
lemma PP_B (b : BddBelow SB) : PP AB fun _ => NR-sInf SB := by
  refine ⟨VV_loc,AB_c,continuous_const,fun ψ s => ?_⟩
  --> ψ : (Fin 6 → Space) → ℂ;  s : Adm ψ  ⊢ 0 ≤ ∫ (x : Fin 6 → Space), edn AB (fun x => NR - sInf SB) ψ x
  by_cases z : ψ=0
  --> z : ψ = 0
  · simp [z,edn]
  --> z : ¬ψ = 0
  obtain ⟨x,hx⟩ := Function.ne_iff.1 z
  --> x : Fin 6 → Space;  hx : ψ x ≠ 0 x
  have p : 0<∫ x, ‖ψ x‖^2 := integral_pos_of_integrable_nonneg_nonzero (s.1.continuous.norm.pow 2) s.n.1 (fun _ => sq_nonneg _) (pow_ne_zero 2 (norm_ne_zero_iff.2 hx))
  obtain ⟨c,hc⟩ : ∃ c : ℂ, ‖c‖^2=(∫ x, ‖ψ x‖^2)⁻¹ := ⟨(√((∫ x, ‖ψ x‖^2)⁻¹) : ℝ),by rw [norm_real,Real.norm_eq_abs,sq_abs,Real.sq_sqrt (by positivity)]⟩
  have := csInf_le b ⟨fun x => c*ψ x,⟨contDiff_const.mul s.1,s.2.1.mul_left,fun i j a b x => by simp [s.2.2 i j a b]⟩,by
    --> ⊢ ∫ (x : Fin 6 → Space), ‖(fun x => c * ψ x) x‖ ^ 2 = 1
    simp only [norm_mul,mul_pow,integral_const_mul,hc,inv_mul_cancel₀ p.ne'],rfl⟩
  --> this : sInf SB ≤ ∫ (x : Fin 6 → Space), edn AB (fun x => NR) (fun x => c * ψ x) x
  have e (x) : edn AB (fun _ => NR) (fun x => c*ψ x) x=‖c‖^2*edn AB (fun _ => NR) ψ x := by
    simp [edn,fderiv_const_mul (sdiff' s.1 _),mul_left_comm _ c,←mul_add,mul_pow,←sum_div,←mul_sum]; /-> ⊢ (‖c‖ ^ 2 * ∑ i, ∑ i_1, ‖(fderiv ℝ ψ x) (dir i i_1) + I * ↑(AB x i i_1) * ψ x‖ ^ 2) / 2 + (VV x + NR) * (‖c‖ ^ 2 * ‖ψ x‖ ^ 2) = ‖c‖ ^ 2 * ((∑ i, ∑ i_1, ‖(fderiv ℝ ψ x) (dir i i_1) + I * ↑(AB x i i_1) * ψ x‖ ^ 2) / 2 + (VV x + NR) * ‖ψ x‖ ^ 2) -/ ring
  --> e : ∀ (x : Fin 6 → Space), edn AB (fun x => NR) (fun x => c * ψ x) x = ‖c‖ ^ 2 * edn AB (fun x => NR) ψ x
  simp only [e,integral_const_mul,hc,le_inv_mul_iff₀ p] at this
  --> this : (∫ (x : Fin 6 → Space), ‖ψ x‖ ^ 2) * sInf SB ≤ ∫ (a : Fin 6 → Space), edn AB (fun x => NR) ψ a
  rw [dens_sh s]; /-> ⊢ 0 ≤ (∫ (x : Fin 6 → Space), edn AB (fun x => NR) ψ x) + (NR - sInf SB - NR) * ∫ (x : Fin 6 → Space), ‖ψ x‖ ^ 2 -/ linarith
def sB : ℝ := √0.0034
lemma sB2 : sB^2=0.0034 := Real.sq_sqrt (by norm_num)
lemma dco (r : Space) (k j) : HasDerivAt (fun t : ℝ => (r+t•ee k) j) (ee k j) 0 :=
  (((hasDerivAt_id' (0:ℝ)).mul_const (ee k j)).const_add (r j)).congr_deriv (one_mul _)
def zz (σ : ℝ) (r : Space) : ℂ := r 0+(σ*r 1 : ℝ)*I
lemma wmap {K h : Space → ℝ} (sK : ContDiff ℝ ∞ K) (dK : ∀ r k, HasDerivAt (fun t : ℝ => K (r+t•ee k)) (h r*(r 0*ee k 0+r 1*ee k 1)) 0)
    (K0 : ∀ r, 0≤K r) (h0 : ∀ r, 0≤ h r) (σ : ℝ) (s : σ=1 ∨ σ= -1) : ∃ w : Space → ℂ, ContDiff ℝ ∞ w ∧
    (∀ r k, wedge (w r) (fderiv ℝ w r (ee k))=σ*K r^2*av r k) ∧
    ∀ r (L : ℂ →L[ℝ] ℂ), ∑ k, ‖L (fderiv ℝ w r (ee k))‖^2/2≤0.0034*(K r+h r*rho r)^2*hs L := by
  have sw : ContDiff ℝ ∞ fun r => (sB*K r)•zz σ r := by unfold zz; /-> ⊢ ContDiff ℝ ∞ fun r => (sB * K r) • (↑(r.ofLp 0) + ↑(σ * r.ofLp 1) * I) -/ fun_prop
  have d (r k) := (sline sw r (ee k)).unique (((dK r k).const_mul sB).fun_smul ((dco r k 0).ofReal_comp.fun_add (((dco r k 1).const_mul σ).ofReal_comp.mul_const I)))
  --> d : ∀ (r : Space) (k : Fin 3), (fderiv ℝ (fun r => (sB * K r) • zz σ r) r) (ee k) = (sB * K (r + 0 • ee k)) • (↑((ee k).ofLp 0) + ↑(σ * (ee k).ofLp 1) * I) + (sB * (h r * (r.ofLp 0 * (ee k).ofLp 0 + r.ofLp 1 * (ee k).ofLp 1))) • zz σ (r + 0 • ee k)
  simp only [zero_smul,add_zero] at d
  --> d : ∀ (r : Space) (k : Fin 3), … = (sB * K r) • … + … • zz σ r
  refine ⟨_,sw,fun r k => ?_,fun r L => ?_⟩
  --> r : Space;  k : Fin 3
  --> ⊢ wedge ((sB * K r) • zz σ r) ((fderiv ℝ (fun r => (sB * K r) • zz σ r) r) (ee k)) = σ * K r ^ 2 * av r k
  · rw [d]; /-> ⊢ wedge ((sB * K r) • zz σ r) ((sB * K r) • (↑((ee k).ofLp 0) + ↑(σ * (ee k).ofLp 1) * I) + (sB * (h r * (r.ofLp 0 * (ee k).ofLp 0 + r.ofLp 1 * (ee k).ofLp 1))) • zz σ r) = σ * K r ^ 2 * av r k -/ fin_cases k <;> simp [wedge,zz,av,←sB2,ee] <;> ring
  --> r : Space;  L : ℂ →L[ℝ] ℂ
  --> ⊢ ∑ k, ‖L ((fderiv ℝ (fun r => (sB * K r) • zz σ r) r) (ee k))‖ ^ 2 / 2 ≤ 34e-4 * (K r + h r * rho r) ^ 2 * hs L
  · have := K0 r; have := h0 r
    --> this✝ : 0 ≤ K r;  this : 0 ≤ h r
    have p : 0≤ sB^2*(2*K r*h r+h r^2*(r 0^2+r 1^2))*(((σ*r 1)*(L 1).re-r 0*(L I).re)^2+((σ*r 1)*(L 1).im-r 0*(L I).im)^2) := by positivity
    simp only [lin L (fderiv ℝ _ _ _)]; simp only [d,←sB2,Fin.sum_univ_three,hs,nsq,rho]
    simp [ee,zz]; rcases s with rfl|rfl <;> linear_combination p/2
lemma finalB (H : Facts) (S3 : ∃ c, Spec c 3.73997) (S1 : Spec 1.26636 (3*1.26636)) : -0.0254318≤ quantity ∧ quantity<0.0163251 := by
  have := Tc_c H
  --> this : Continuous Tc
  have ne : ∃ ψ, Mo.IsState ψ := by
    by_contra! h; have := var_trial H (scaleR (E:=0) fun ψ s => (h ψ s).elim); /-> h : ∀ (ψ : (Fin 6 → Space) → ℝ), ¬Mo.IsState ψ;  this : 0 ≤ -19.1622  ⊢ False -/ norm_num at this
  have iT {ψ} (s : RAdm ψ) := HI.of (s.i2 (g:=fun x => ∑ i, Tc (x i)) (Continuous.locallyIntegrable (by fun_prop)))
  --> iT : ∀ {ψ : (Fin 6 → Space) → ℝ}, RAdm ψ → HI (fun x => (∑ i, Tc (x i)) * ψ x ^ 2) (∫ (x : Fin 6 → Space), (∑ i, Tc (x i)) * ψ x ^ 2)
  have lo {ψ} (s : Mo.IsState ψ) : ∫ x, (∑ i, Tc (x i))*ψ x^2≤6*1.321+0.2021*(en ψ+3.702) := by
    have := low H VV_loc rep_loc (st_r s)
    --> this : ∫ (x : Fin 6 → Space), (∑ i, (Tc (x i) - 1.321) / 0.2021 - 3.702) * ψ x ^ 2 ≤ en ψ
    rw [((((iT (st_r s)).div 0.2021).sub ((st_r s).n.mul (6*1.321/0.2021+3.702))).cg (g:=fun x => (∑ i, (Tc (x i)-1.321)/0.2021-3.702)*ψ x^2) (fun x => by simp only [Fin.sum_univ_six]; ring) rfl).2,s.2.2.2] at this
    --> this : (∫ (x : Fin 6 → Space), (∑ i, Tc (x i)) * ψ x ^ 2) / 0.2021 - (6 * 1.321 / 0.2021 + 3.702) * 1 ≤ en ψ
    linear_combination 0.2021*this
  have bd : BddBelow (Mo.energy '' {ψ | Mo.IsState ψ}) := ⟨NR-100,by
    --> ⊢ NR - 100 ∈ lowerBounds (Mo.energy '' {ψ | Mo.IsState ψ})
    rintro _ ⟨ψ,s,rfl⟩
    --> ψ : (Fin 6 → Space) → ℝ;  s : ψ ∈ {ψ | Mo.IsState ψ}  ⊢ NR - 100 ≤ Mo.energy ψ
    have := (integral_nonneg fun x => by simp only [Tc,cost,rho,Pi.zero_apply]; positivity).trans (lo s)
    --> this : 0 ≤ 6 * 1.321 + 0.2021 * (en ψ + 3.702)
    rw [st_e s]; /-> ⊢ NR - 100 ≤ en ψ + NR -/ linarith⟩
  have v0 := scaleR (E:=E0) fun ψ s => sub_le_iff_le_add.2 (csInf_le bd ⟨ψ,s,st_e s⟩)
  --> v0 : ∀ (ψ : (Fin 6 → Space) → ℝ), RAdm ψ → E0 * ∫ (x : Fin 6 → Space), ψ x ^ 2 ≤ en ψ
  have up := var_trial H v0
  --> up : E0 ≤ -19.1622
  have P0 : PP (fun _ _ _ => 0) fun _ => -E0 := ⟨VV_loc,continuous_const,continuous_const,fun ψ s => by
    --> ψ : (Fin 6 → Space) → ℂ;  s : Adm ψ
    --> ⊢ 0 ≤ ∫ (x : Fin 6 → Space), edn (fun x x_1 x_2 => 0) (fun x => -E0) ψ x
    refine le_of_le_of_eq ?_ (((s.re.e.add s.im.e).sub ((s.re.n.add s.im.n).mul E0)).cg (fun x => ?_) rfl).2.symm
    --> ⊢ 0 ≤ ((en fun x => (ψ x).re) + en fun x => (ψ x).im) - E0 * ((∫ (x : Fin 6 → Space), (ψ x).re ^ 2) + ∫ (x : Fin 6 → Space), (ψ x).im ^ 2)
    · linarith [v0 _ s.re,v0 _ s.im]
    --> x : Fin 6 → Space
    --> ⊢ … = kin (fun x => (ψ x).re) x + VV x * (ψ x).re ^ 2 + (kin (fun x => (ψ x).im) x + VV x * (ψ x).im ^ 2) - E0 * ((ψ x).re ^ 2 + (ψ x).im ^ 2)
    have a (v) := (sline s.re.1 x v).unique (dre (sline s.1 x v)); have b (v) := (sline s.im.1 x v).unique (dim (sline s.1 x v))
    --> a : ∀ (v : Fin 6 → Space), (fderiv ℝ (fun x => (ψ x).re) x) v = ((fderiv ℝ ψ x) v).re
    --> b : ∀ (v : Fin 6 → Space), (fderiv ℝ (fun x => (ψ x).im) x) v = ((fderiv ℝ ψ x) v).im
    simp [edn,kin,a,b,nsq,add_div,sum_add_distrib]; /-> ⊢ ∑ x_1, ∑ x_2, ((fderiv ℝ ψ x) (dir x_1 x_2)).re ^ 2 / 2 + ∑ x_1, ∑ x_2, ((fderiv ℝ ψ x) (dir x_1 x_2)).im ^ 2 / 2 + (VV x + -E0) * ((ψ x).re ^ 2 + (ψ x).im ^ 2) = ∑ x_1, ∑ x_2, ((fderiv ℝ ψ x) (dir x_1 x_2)).re ^ 2 / 2 + VV x * (ψ x).re ^ 2 + (∑ x_1, ∑ x_2, ((fderiv ℝ ψ x) (dir x_1 x_2)).im ^ 2 / 2 + VV x * (ψ x).im ^ 2) - E0 * ((ψ x).re ^ 2 + (ψ x).im ^ 2) -/ ring⟩
  --> P0 : PP (fun x x_1 x_2 => 0) fun x => -E0
  have P1 : PP AB fun _ => -E0+0.0254318 := by
    obtain ⟨c,S⟩ := S3
    --> c : ℝ;  S : Spec c 3.73997
    obtain ⟨w,a,b,c⟩ := wmap (K:=fun _ => 1) (h:=fun _ => 0) contDiff_const (by simp [hasDerivAt_const]) (by simp) (by simp) 1 (by simp)
    --> S : Spec c✝ 3.73997;  w : Space → ℂ;  a : ContDiff ℝ ∞ w
    --> b : ∀ (r : Space) (k : Fin 3), wedge (w r) ((fderiv ℝ w r) (ee k)) = 1 * 1 ^ 2 * av r k
    --> c : ∀ (r : Space) (L : ℂ →L[ℝ] ℂ), ∑ k, ‖L ((fderiv ℝ w r) (ee k))‖ ^ 2 / 2 ≤ 34e-4 * (1 + 0 * rho r) ^ 2 * hs L
    refine (P0.spec S a _ c (fun _ => 0.0254318) continuous_const fun x τ _ h => ?_).mono (by simp [b,AB]) continuous_const fun _ => le_rfl
    --> x : Fin 6 → Space;  τ : Fin 2 → Fin 3 → ℝ;  x✝ : ∀ (s : Fin 2) (a : Fin 3), τ s a ≤ c✝
    --> h : ∀ (s : Fin 2), ∑ a, τ s a ≤ 3.73997
    --> ⊢ ∑ s, ∑ a, 34e-4 * (1 + 0 * rho (x (emb s a))) ^ 2 * τ s a ≤ 254318e-7
    simp only [zero_mul,←mul_sum,Fin.sum_univ_two]; /-> ⊢ 34e-4 * (1 + 0) ^ 2 * (∑ i, τ 0 i + ∑ i, τ 1 i) ≤ 254318e-7 -/ linarith [h 0,h 1]
  --> P1 : PP AB fun x => -E0 + 254318e-7
  have lb : ∀ E∈SB, E0+NR-0.0254318≤E := by
    rintro _ ⟨ψ,s,n,rfl⟩; have := P1.p ψ s; rw [dens_sh s,n] at this; /-> ψ : (Fin 6 → Space) → ℂ;  s : Adm ψ;  n : ∫ (x : Fin 6 → Space), ‖ψ x‖ ^ 2 = 1;  this : 0 ≤ (∫ (x : Fin 6 → Space), edn AB (fun x => NR) ψ x) + (-E0 + 254318e-7 - NR) * 1  ⊢ E0 + NR - 254318e-7 ≤ ∫ (x : Fin 6 → Space), edn AB (fun x => NR) ψ x -/ linarith
  obtain ⟨φ,sφ⟩ := ne
  --> φ : (Fin 6 → Space) → ℝ;  sφ : Mo.IsState φ
  have L := le_csInf (s:=SB) ⟨_,_,(st_r sφ).c,by simpa using sφ.2.2.2,rfl⟩ lb
  --> L : E0 + NR - 254318e-7 ≤ sInf SB
  let h := fun r => ∑ i∈range 7, 2*kc i*kb i/(1+kb i*rho r)^2
  obtain ⟨w,a,b,c⟩ := wmap (K:=fun r => 1-mm (rho r)) (h:=h) (contDiff_const.sub (mm_s H).1) (fun r k => by
    --> r : Space;  k : Fin 3
    --> ⊢ HasDerivAt (fun t => 1 - mm (rho (r + t • ee k))) (h r * (r.ofLp 0 * (ee k).ofLp 0 + r.ofLp 1 * (ee k).ofLp 1)) 0
    have d : HasDerivAt (fun t : ℝ => rho (r+t•ee k)) _ 0 := ((dco r k 0).fun_pow 2).fun_add ((dco r k 1).fun_pow 2)
    --> d : HasDerivAt (fun t => rho (r + t • ee k)) (↑2 * (r + 0 • ee k).ofLp 0 ^ (2 - 1) * (ee k).ofLp 0 + ↑2 * (r + 0 • ee k).ofLp 1 ^ (2 - 1) * (ee k).ofLp 1) 0
    refine ((HasDerivAt.fun_sum (u:=range 7) fun i hi => (hasDerivAt_const _ (kc i)).fun_div ((d.const_mul (kb i)).const_add 1) (by have := (kcb H hi).2; unfold rho; positivity)).const_sub 1).congr_deriv ?_
    --> ⊢ -∑ i ∈ range 7, (0 * (1 + kb i * rho (r + 0 • ee k)) - kc i * (kb i * (↑2 * (r + 0 • ee k).ofLp 0 ^ (2 - 1) * (ee k).ofLp 0 + ↑2 * (r + 0 • ee k).ofLp 1 ^ (2 - 1) * (ee k).ofLp 1))) / (1 + kb i * rho (r + 0 • ee k)) ^ 2 = h r * …
    simp only [h,zero_smul,add_zero,sum_mul,←sum_neg_distrib,Nat.reduceSub]; /-> ⊢ ∑ x ∈ range 7, -((0 * (1 + kb x * rho r) - kc x * (kb x * (↑2 * r.ofLp 0 ^ 1 * (ee k).ofLp 0 + ↑2 * r.ofLp 1 ^ 1 * (ee k).ofLp 1))) / (1 + kb x * rho r) ^ 2) = ∑ i ∈ range 7, 2 * kc i * kb i / (1 + kb i * rho r) ^ 2 * … -/ exact sum_congr rfl fun i _ => by ring)
    (fun r => sub_nonneg.2 (mm_b H (rho0 r)).2.2.1) (fun r => sum_nonneg fun i hi => by obtain ⟨_,_⟩ := kcb H hi; positivity) (-1) (by simp)
  --> w : Space → ℂ;  a : ContDiff ℝ ∞ w
  --> b : ∀ (r : Space) (k : Fin 3), wedge (w r) ((fderiv ℝ w r) (ee k)) = -1 * (1 - mm (rho r)) ^ 2 * av r k
  --> c : ∀ (r : Space) (L : ℂ →L[ℝ] ℂ), ∑ k, ‖L ((fderiv ℝ w r) (ee k))‖ ^ 2 / 2 ≤ 34e-4 * (1 - mm (rho r) + h r * rho r) ^ 2 * hs L
  have e (r) : h r*rho r=2*(mm (rho r)-mq (rho r)) := by
    simp only [h,mm,mq,←sum_sub_distrib,mul_sum,sum_mul]; refine sum_congr rfl fun i hi => ?_
    --> i : ℕ;  hi : i ∈ range 7
    --> ⊢ 2 * kc i * kb i / (1 + kb i * rho r) ^ 2 * rho r = 2 * (kc i / (1 + kb i * rho r) - kc i / (1 + kb i * rho r) ^ 2)
    have := (kcb H hi).2; have := rho0 r; field_simp; /-> this✝ : 0 < kb i;  this : 0 ≤ rho r  ⊢ kc i * kb i * rho r = kc i * (1 + kb i * rho r - 1) -/ ring
  simp only [e] at c
  --> c : ∀ (r : Space) (L : ℂ →L[ℝ] ℂ), … ≤ 34e-4 * (1 - mm (rho r) + 2 * (mm (rho r) - mq (rho r))) ^ 2 * hs L
  have m1 := (mm_s H).1.continuous; have m2 := (mm_s H).2.continuous
  --> m1 : Continuous fun r => mm (rho r);  m2 : Continuous fun r => mq (rho r)
  have P2 := (PP_B ⟨_,lb⟩).spec S1 a _ c (fun x => ∑ i, 0.0034*(1-mm (rho (x i))+2*(mm (rho (x i))-mq (rho (x i))))^2*1.26636)
    (continuous_finsetSum _ fun i _ => (((((continuous_const.sub m1).add ((m1.sub m2).const_mul 2)).pow 2).const_mul _).mul_const _).comp (continuous_apply i))
    (fun x τ h _ => by rw [emb_sum]; gcongr; /-> e : ∀ (r : Space), h✝ r * rho r = 2 * (mm (rho r) - mq (rho r));  x : Fin 6 → Space;  τ : Fin 2 → Fin 3 → ℝ;  h : ∀ (s : Fin 2) (a : Fin 3), τ s a ≤ 1.26636;  x✝ : ∀ (s : Fin 2), ∑ a, τ s a ≤ 3 * 1.26636;  s : Fin 2;  a✝¹ : s ∈ univ;  a : Fin 3;  a✝ : a ∈ univ  ⊢ τ s a ≤ 1.26636 -/ apply h)
  --> P2 : PP (fun x i k => AB x i k + wedge (w (x i)) ((fderiv ℝ w (x i)) (ee k))) fun x => NR - sInf SB + ∑ i, 34e-4 * (1 - mm (rho (x i)) + 2 * (mm (rho (x i)) - mq (rho (x i)))) ^ 2 * 1.26636
  have U : (sInf SB-NR-0.0034*(6*1.321+0.2021*3.702))/(1+0.0034*0.2021)+NR≤Mo.groundEnergy := by
    refine le_csInf ⟨_,φ,sφ,rfl⟩ ?_
    --> ⊢ ∀ b ∈ Mo.energy '' {ψ | Mo.IsState ψ}, … ≤ b
    rintro _ ⟨ψ,s,rfl⟩
    --> ψ : (Fin 6 → Space) → ℝ;  s : ψ ∈ {ψ | Mo.IsState ψ}
    --> ⊢ (sInf SB - NR - 34e-4 * (6 * 1.321 + 0.2021 * 3.702)) / (1 + 34e-4 * 0.2021) + NR ≤ Mo.energy ψ
    have r := st_r s
    --> r : RAdm ψ
    have := (P2.p _ r.c).trans_eq (((r.e.add (r.n.mul (NR-sInf SB))).add ((iT r).mul 0.0034)).cg (fun x => by
      --> x : Fin 6 → Space
      --> ⊢ edn (fun x i k => AB x i k + wedge (w (x i)) ((fderiv ℝ w (x i)) (ee k))) (fun x => NR - sInf SB + ∑ i, 34e-4 * (1 - mm (rho (x i)) + 2 * (mm (rho (x i)) - mq (rho (x i)))) ^ 2 * 1.26636) (fun x => ↑(ψ x)) x = kin ψ x + VV x * ψ x ^ 2 + (NR - sInf SB) * ψ x ^ 2 + 34e-4 * ((∑ i, Tc (x i)) * ψ x ^ 2)
      have d (v) := (sline r.c.1 x v).unique (sline r.1 x v).ofReal_comp
      --> d : ∀ (v : Fin 6 → Space), (fderiv ℝ (fun x => ↑(ψ x)) x) v = ↑((fderiv ℝ ψ x) v)
      have n (a b c : ℝ) : ‖a+I*b*c‖^2=a^2+(b*c)^2 := by simp [nsq]
      simp only [edn,d,n,b,norm_real,Real.norm_eq_abs,sq_abs,kin,AB,Tc,cost,Fin.sum_univ_three]
      simp only [av,Matrix.cons_val,rho,Fin.sum_univ_six]; ring) rfl).2
    --> this : 0 ≤ (en ψ + (NR - sInf SB) * ∫ (x : Fin 6 → Space), ψ x ^ 2) + 34e-4 * ∫ (x : Fin 6 → Space), (∑ i, Tc (x i)) * ψ x ^ 2
    rw [s.2.2.2] at this; rw [st_e s,←le_sub_iff_add_le,div_le_iff₀ (by norm_num)]; /-> this : 0 ≤ en ψ + (NR - sInf SB) * 1 + 34e-4 * ∫ (x : Fin 6 → Space), (∑ i, Tc (x i)) * ψ x ^ 2  ⊢ sInf SB - NR - 34e-4 * (6 * 1.321 + 0.2021 * 3.702) ≤ (en ψ + NR - NR) * (1 + 34e-4 * 0.2021) -/ linarith [lo s]
  rw [←le_sub_iff_add_le,div_le_iff₀ (by norm_num)] at U
  --> U : sInf SB - NR - 34e-4 * (6 * 1.321 + 0.2021 * 3.702) ≤ (Mo.groundEnergy - NR) * (1 + 34e-4 * 0.2021)
  rw [quantity,EB_eq]; unfold E0 Mo at *; constructor <;> linarith
end
end
end
theorem main : Facts → Claim (-0.0254318) ∧ ¬Claim (0.0163251) :=
  fun H => (finalB H Kt.spec Kp.spec).imp id not_le.2
```
